# BH₃²⁺ in a plasma: bounds proved in Lean

## Problem

I want rigorous lower and upper bounds on the ground-state energy of the cluster BH₃²⁺ in a plasma, in hartree. Between every two charges, 1/r becomes exp(−μr)/r, as in Debye's theory, with μ = 0.31 per bohr. Otherwise the Hamiltonian is the nonrelativistic Coulomb one, with fixed point nuclei, and the energy includes their repulsion. The Lean file below gives their positions in bohr.

## Result

The exact value is between -21.278483 and -21.2433119. The bounds differ by 0.17% of the size of the lower one.

## The claim in Lean 4

```lean
import Mathlib

open MeasureTheory

abbrev Space := EuclideanSpace ℝ (Fin 3)

/-- `N` quantum particles: their masses, their potential energy, and a condition on their wave function. -/
structure Particles (N : ℕ) where
  mass : Fin N → ℝ
  potential : (Fin N → Space) → ℝ
  Allowed : ((Fin N → Space) → ℝ) → Prop

def Particles.IsState {N : ℕ} (S : Particles N) (ψ : (Fin N → Space) → ℝ) : Prop :=
  ContDiff ℝ (⊤ : ℕ∞) ψ ∧ HasCompactSupport ψ ∧ S.Allowed ψ ∧ ∫ x, ψ x ^ 2 = 1

noncomputable def kinetic {N : ℕ} (mass : Fin N → ℝ) (ψ : (Fin N → Space) → ℝ)
    (x : Fin N → Space) : ℝ :=
  ∑ i, ∑ k, fderiv ℝ ψ x (Pi.single i (EuclideanSpace.single k 1)) ^ 2 / (2 * mass i)

noncomputable def Particles.energy {N : ℕ} (S : Particles N) (ψ : (Fin N → Space) → ℝ) : ℝ :=
  ∫ x, (kinetic S.mass ψ x + S.potential x * ψ x ^ 2)

noncomputable def Particles.groundEnergy {N : ℕ} (S : Particles N) : ℝ :=
  sInf (S.energy '' {ψ | S.IsState ψ})

/-- The Pauli principle for electrons, of which the first `up` have spin up and the rest spin down. -/
def Pauli {N : ℕ} (up : ℕ) (ψ : (Fin N → Space) → ℝ) : Prop :=
  ∀ i j : Fin N, i ≠ j → (i.val < up ↔ j.val < up) → ∀ x, ψ (x ∘ Equiv.swap i j) = -ψ x

/-- The Coulomb energy of electrons at `x`, among nuclei given as (charge, position). -/
noncomputable def coulomb {N : ℕ} (nuclei : List (ℝ × Space)) (x : Fin N → Space) : ℝ :=
  ∑ i, ((∑ j ∈ Finset.Iio i, 1 / ‖x i - x j‖) - (nuclei.map fun n => n.1 / ‖x i - n.2‖).sum)

/-- The Coulomb repulsion of the nuclei, with each pair counted once. -/
noncomputable def nuclearRepulsion : List (ℝ × Space) → ℝ
  | [] => 0
  | n :: rest => (rest.map fun m => n.1 * m.1 / ‖n.2 - m.2‖).sum + nuclearRepulsion rest

/-- `N` electrons, `up` of them with spin up, among fixed nuclei. -/
noncomputable def molecule (N up : ℕ) (nuclei : List (ℝ × Space)) : Particles N where
  mass _ := 1
  potential x := coulomb nuclei x + nuclearRepulsion nuclei
  Allowed := Pauli up

/-- The same particles, with a further condition on their wave function. -/
def Particles.restrict {N : ℕ} (S : Particles N) (P : ((Fin N → Space) → ℝ) → Prop) : Particles N :=
  { S with Allowed := fun ψ => S.Allowed ψ ∧ P ψ }

/-- The same particles, with `V` added to their potential energy. -/
def Particles.perturb {N : ℕ} (S : Particles N) (V : (Fin N → Space) → ℝ) : Particles N :=
  { S with potential := fun x => S.potential x + V x }

/-- The energy levels, by the min-max principle. They are counted from 0, with multiplicity. -/
noncomputable def Particles.level {N : ℕ} (S : Particles N) (k : ℕ) : ℝ :=
  sInf {E | ∃ ψ : Fin (k + 1) → (Fin N → Space) → ℝ, ∀ c : Fin (k + 1) → ℝ, ∑ a, c a ^ 2 = 1 →
    S.IsState (∑ a, c a • ψ a) ∧ S.energy (∑ a, c a • ψ a) ≤ E}

noncomputable def mean {N : ℕ} (f ψ : (Fin N → Space) → ℝ) : ℝ :=
  ∫ x, f x * ψ x ^ 2

/-- The value of `A` in the ground state, or its least value if there are several: the lower limit of
`A ψ` as the energy of `ψ` tends to the lowest. -/
noncomputable def Particles.groundValue {N : ℕ} (S : Particles N) (A : ((Fin N → Space) → ℝ) → ℝ) : ℝ :=
  sSup {a | ∃ ε > 0, ∀ ψ, S.IsState ψ → S.energy ψ ≤ S.groundEnergy + ε → a ≤ A ψ}

/-- The repulsion of the nuclei, if two unit charges a distance `r` apart have the energy `v r`. -/
noncomputable def screenedRepulsion (v : ℝ → ℝ) : List (ℝ × Space) → ℝ
  | [] => 0
  | n :: rest => (rest.map fun m => n.1 * m.1 * v ‖n.2 - m.2‖).sum + screenedRepulsion v rest

/-- `molecule`, with `v r` in place of every `1 / r`. -/
noncomputable def screened (v : ℝ → ℝ) (N up : ℕ) (nuclei : List (ℝ × Space)) : Particles N where
  mass _ := 1
  potential x := screenedRepulsion v nuclei +
    ∑ i, ((∑ j ∈ Finset.Iio i, v ‖x i - x j‖) - (nuclei.map fun n => n.1 * v ‖x i - n.2‖).sum)
  Allowed := Pauli up

noncomputable def nuclei : List (ℝ × Space) :=
  [(5, !₂[0, 0, -0.391]), (1, !₂[0, 0, -2.724]), (1, !₂[0, 0.85, 2.339]),
   (1, !₂[0, -0.85, 2.339])]

noncomputable def quantity : ℝ :=
  (screened (fun r => Real.exp (-0.31 * r) / r) 6 3 nuclei).groundEnergy

def Claim (bound : ℝ) : Prop :=
  bound ≤ quantity
```

## Numerical facts

These assertions were checked in ball arithmetic. The proof assumes them, as the proposition `Facts` about exact real numbers, with their definitions in the namespace `Numerics`. A body of `...` stands for an array in the certificate.

```python
# Left out here: 68 repetitive lines, which define qm_gauss_derivative, qm_gauss_coefficient, qm_boys_down, qm_hermite_coulomb, qm_expansion, qm_product, qm_overlap, qm_slopes, qm_triple, qm_oscillator, dea.

def ec(i: Nat, k: Nat) -> Real: ...
def NP() -> Nat: ...
@table(NP())
def ea(i: Nat) -> Real:
    return max(dea(i), real(1) / 128)
def nz(a: Nat) -> Real:
    return real(5) if a == 0 else real(1)
@table(4, 3)
def nr(a: Nat, k: Nat) -> Real:
    return real(0) if k == 0 else (real(0) if a < 2 else 0.85 if a == 2 else -0.85) if k == 1 else -0.391 if a == 0 else -2.724 if a == 1 else 2.339
def JJ(k: Nat, p: Real, b: Real) -> Real:
    s = sqrt(p)
    x = b / (2 * s)
    j0 = sqrt(pi) / (2 * s) * exp(x ** 2) * (1 + erf(x))
    def j1() -> Real:
        return (b * j0 + 1) / (2 * p)
    def j2() -> Real:
        return (b * j1() + j0) / (2 * p)
    return j0 if k == 0 else j1() if k == 1 else j2() if k == 2 else (b * j2() + 2 * j1()) / (2 * p)
mu = 0.31
def mw(w: Nat) -> Real:
    return mu if w == 0 else -mu
def kn(w: Nat, p: Real, q: Real) -> Real:
    d = sqrt(q)
    return 4 * pi * JJ(w + 1, p, -mw(w)) if q == 0 else pi / (p * d) * exp(-p * q) * (JJ(w, p, 2 * p * d - mw(w)) - JJ(w, p, -(2 * p * d) - mw(w)))
def dd(i: Nat, j: Nat) -> Real:
    return sum((ec(i, k) - ec(j, k)) ** 2 for k in range(3))
def rd(i: Nat, j: Nat) -> Real:
    return ea(i) * ea(j) / (ea(i) + ea(j))
def pf(i: Nat, j: Nat) -> Real:
    return exp(-rd(i, j) * dd(i, j))
def pc(i: Nat, j: Nat, k: Nat) -> Real:
    return ea(i) * ec(i, k) + ea(j) * ec(j, k)
def ov(i: Nat, j: Nat) -> Real:
    return pf(i, j) * sqrt(pi / (ea(i) + ea(j))) ** 3
def kin(i: Nat, j: Nat) -> Real:
    return ov(i, j) * rd(i, j) * (3 - 2 * rd(i, j) * dd(i, j))
def pn(w: Nat, a: Nat, i: Nat, j: Nat) -> Real:
    p = ea(i) + ea(j)
    return pf(i, j) * kn(w, p, sum((pc(i, j, k) / p - nr(a, k)) ** 2 for k in range(3)))
def ee(w: Nat, i: Nat, j: Nat, k: Nat, l: Nat) -> Real:
    p = ea(i) + ea(j)
    q = ea(k) + ea(l)
    return pf(i, j) * pf(k, l) * (sqrt(pi / (p + q)) ** 3 * kn(w, p * q / (p + q), sum((q * pc(i, j, t) - p * pc(k, l, t)) ** 2 for t in range(3)) / (p * q) ** 2))
def gk(m: Real, d: Real, x: Real) -> Real:
    return 2 / sqrt(pi) * exp(-(m * x / 2) ** 2) / x - m * (1 + erf(-(m * x / 2))) if d == 0 else (exp(-(m * d)) * (1 + erf(d / x - m * x / 2)) - exp(m * d) * (1 + erf(-d / x - m * x / 2))) / (2 * d)
def grn(m: Real, i: Nat, j: Nat) -> Real:
    s = 1 / ea(i) + 1 / ea(j)
    return sqrt(pi / ea(i)) ** 3 * sqrt(pi / ea(j)) ** 3 * (exp(m ** 2 / 4 * s) * gk(m, sqrt(dd(i, j)), sqrt(s)) / (2 * pi))
def dl(i: Nat, j: Nat) -> Real:
    return real(1) if i == j else real(0)
def nd(a: Nat, b: Nat) -> Real:
    return sqrt(sum((nr(a, k) - nr(b, k)) ** 2 for k in range(3)))
enuc = sum(nz(b) * nz(a) * (exp(-0.31 * nd(b, a)) / nd(b, a)) for a in range(4) for b in range(a))

def nO(i0: Nat) -> Nat: ...
def off(i0: Nat) -> Nat: ...
def onr(i0: Nat) -> Nat: ...
def onx(i0: Nat) -> Nat: ...
def onp(i0: Nat, i1: Nat, i2: Nat) -> Nat: ...
def ora(i0: Nat, i1: Nat) -> Nat: ...
def orb(i0: Nat, i1: Nat) -> Nat: ...
def xa(i0: Nat, i1: Nat) -> Nat: ...
def xb(i0: Nat, i1: Nat) -> Nat: ...
def xi(i0: Nat, i1: Nat, i2: Nat) -> Nat: ...
def ri(i0: Nat, i1: Nat, i2: Nat) -> Nat: ...
def org(i0: Nat, i1: Nat, i2: Nat) -> Nat: ...
def pm(i0: Nat, i1: Nat, i2: Nat) -> Nat: ...
def sy(i0: Nat, i1: Nat) -> Nat: ...
def lc(i0: Nat, i1: Nat) -> Nat: ...
def sz(i0: Nat, i1: Nat) -> Nat: ...
def gi(i0: Nat, i1: Nat, i2: Nat) -> Nat: ...
def ob(i0: Nat, i1: Nat) -> Nat: ...
def pa(i0: Nat, i1: Nat, i2: Nat, i3: Nat) -> Nat: ...
def pb(i0: Nat, i1: Nat, i2: Nat, i3: Nat) -> Nat: ...
def pl(i0: Nat, i1: Nat, i2: Nat, i3: Nat) -> Nat: ...
def NB() -> Nat: ...
def Co(i0: Nat, i1: Nat, i2: Nat, i3: Nat) -> Real: ...
def xr(g: Nat, h: Nat) -> Nat:
    return (g + h) % 2 + 2 * ((g // 2 + h // 2) % 2)
def s2(z: Nat, a: Nat, b: Nat) -> Nat:
    return xr(sy(z, a), sy(z, b))
@table(4, 4)
def ch(s: Nat, g: Nat) -> Real:
    return real(1) if (s % 2 * (g % 2) + s // 2 * (g // 2)) % 2 == 0 else -real(1)
@table(2, 4, NB(), NB())
def So(z: Nat, s: Nat, k: Nat, l: Nat) -> Real:
    return sum(ch(s, g) * ov(off(z) + pm(z, g, ob(z, gi(z, s, k))), off(z) + pm(z, h, ob(z, gi(z, s, l)))) * ch(s, h) for g in range(4) for h in range(4))
@table(2, 4, NB(), NB())
def SC(z: Nat, s: Nat, p: Nat, i: Nat) -> Real:
    return sum(So(z, s, p, q) * Co(z, s, i, q) for q in range(sz(z, s)))
@table(2, 4, NB(), NB())
def Wo(z: Nat, s: Nat, i: Nat, j: Nat) -> Real:
    return sum(Co(z, s, j, p) * SC(z, s, p, i) for p in range(sz(z, s))) - sum(Wo(z, s, k, j) * Wo(z, s, k, i) / Wo(z, s, k, k) for k in range(i))
@table(2, 4, NB(), NB())
def Uo(z: Nat, s: Nat, i: Nat, p: Nat) -> Real:
    return (Co(z, s, i, p) - sum(Wo(z, s, k, i) / sqrt(Wo(z, s, k, k)) * Uo(z, s, k, p) for k in range(i))) / sqrt(Wo(z, s, i, i))
@table(2, nO(1), nO(1))
def cf(z: Nat, p: Nat, c: Nat) -> Real:
    return sum(Uo(z, sy(z, p), lc(z, p), k) * sum(ch(sy(z, p), g) * dl(pm(z, g, ob(z, gi(z, sy(z, p), k))), c) for g in range(4)) for k in range(sz(z, sy(z, p))))
def Et(z: Nat, w: Nat, i: Nat, x: Nat) -> Real:
    return ee(w, off(z) + ora(z, i), off(z) + orb(z, i), off(z) + xa(z, x), off(z) + xb(z, x)) if ri(z, xa(z, x), xb(z, x)) <= i else 0
def Eh(z: Nat, w: Nat, a: Nat, b: Nat, c: Nat, d: Nat) -> Real:
    return Et(z, w, ri(z, a, b), xi(z, pm(z, org(z, a, b), c), pm(z, org(z, a, b), d)))
def Eg(z: Nat, w: Nat, a: Nat, b: Nat, c: Nat, d: Nat) -> Real:
    return Eh(z, w, a, b, c, d) if ri(z, c, d) <= ri(z, a, b) else Eh(z, w, c, d, a, b)
def A0(z: Nat, w: Nat, a: Nat, b: Nat, c: Nat, d: Nat) -> Real:
    return 4 * sum(ch(sy(z, b), h) * sum(ch(sy(z, c), k) * sum(ch(sy(z, d), l) * Eg(z, w, ob(z, a), pm(z, h, ob(z, b)), pm(z, k, ob(z, c)), pm(z, l, ob(z, d))) for l in range(4)) for k in range(4)) for h in range(4))
def T0(z: Nat, w: Nat, x: Nat, y: Nat) -> Real:
    s = s2(z, xa(z, x), xb(z, x))
    return A0(z, w, xa(z, x), xb(z, x), pa(z, 1, s, y), pb(z, 1, s, y)) if y < onp(z, 1, s) else 0
def G0(z: Nat, w: Nat, a: Nat, b: Nat, c: Nat, d: Nat) -> Real:
    return T0(z, w, xi(z, a, b), pl(z, 1, c, d))
def A1(z: Nat, w: Nat, a: Nat, b: Nat, c: Nat, d: Nat) -> Real:
    y = sy(z, c)
    j = lc(z, c)
    return sum(Uo(z, y, j, k) * G0(z, w, a, b, gi(z, y, k), d) for k in range(sz(z, y)))
def T1(z: Nat, w: Nat, x: Nat, y: Nat) -> Real:
    s = s2(z, xa(z, x), xb(z, x))
    return A1(z, w, xa(z, x), xb(z, x), pa(z, 0, s, y), pb(z, 0, s, y)) if y < onp(z, 0, s) else 0
def G1(z: Nat, w: Nat, a: Nat, b: Nat, c: Nat, d: Nat) -> Real:
    return T1(z, w, xi(z, a, b), pl(z, 0, c, d))
def A2(z: Nat, w: Nat, a: Nat, b: Nat, c: Nat, d: Nat) -> Real:
    y = sy(z, d)
    j = lc(z, d)
    return sum(Uo(z, y, j, k) * G1(z, w, a, b, c, gi(z, y, k)) for k in range(sz(z, y)))
def T2(z: Nat, w: Nat, x: Nat, y: Nat) -> Real:
    s = s2(z, xa(z, x), xb(z, x))
    return A2(z, w, xa(z, x), xb(z, x), pa(z, 1, s, y), pb(z, 1, s, y)) if y < onp(z, 1, s) else 0
def G2(z: Nat, w: Nat, a: Nat, b: Nat, c: Nat, d: Nat) -> Real:
    return T2(z, w, xi(z, a, b), pl(z, 1, c, d))
def A3(z: Nat, w: Nat, a: Nat, b: Nat, c: Nat, d: Nat) -> Real:
    y = sy(z, c)
    j = lc(z, c)
    return sum(Uo(z, y, j, k) * G2(z, w, gi(z, y, k), d, a, b) for k in range(sz(z, y)))
def T3(z: Nat, w: Nat, x: Nat, y: Nat) -> Real:
    s = s2(z, xa(z, x), xb(z, x))
    return A3(z, w, xa(z, x), xb(z, x), pa(z, 0, s, y), pb(z, 0, s, y)) if y < onp(z, 0, s) else 0
def G3(z: Nat, w: Nat, a: Nat, b: Nat, c: Nat, d: Nat) -> Real:
    return T3(z, w, xi(z, a, b), pl(z, 0, c, d))
def A4(z: Nat, w: Nat, a: Nat, b: Nat, c: Nat, d: Nat) -> Real:
    y = sy(z, d)
    j = lc(z, d)
    return sum(Uo(z, y, j, k) * G3(z, w, a, b, c, gi(z, y, k)) for k in range(sz(z, y)))
def T4(z: Nat, w: Nat, x: Nat, y: Nat) -> Real:
    s = s2(z, xa(z, x), xb(z, x))
    return A4(z, w, xa(z, x), xb(z, x), pa(z, 1, s, y), pb(z, 1, s, y)) if y < onp(z, 1, s) else 0
def G4(z: Nat, w: Nat, a: Nat, b: Nat, c: Nat, d: Nat) -> Real:
    return T4(z, w, xi(z, a, b), pl(z, 1, c, d))
def ER(z: Nat, w: Nat, a: Nat, b: Nat, c: Nat, d: Nat) -> Real:
    return G4(z, w, a, b, c, d) if s2(z, a, b) == s2(z, c, d) else 0
assert all(all(sy(z, p) < 4 and lc(z, p) < sz(z, sy(z, p)) and gi(z, sy(z, p), lc(z, p)) == p and ob(z, p) < nO(z) for p in range(nO(z))) for z in range(2))
assert all(gi(z, s, k) < nO(z) and sy(z, gi(z, s, k)) == s and 0 < Wo(z, s, k, k) for z in range(2) for s in range(4) for k in range(sz(z, s)))
assert all(pm(z, g, c) < nO(z) and ea(off(z) + pm(z, g, c)) == ea(off(z) + c) and all(ec(off(z) + pm(z, g, c), k) == ch(g, (k + 1) % 3) * ec(off(z) + c, k) for k in range(3)) for z in range(2) for g in range(4) for c in range(nO(z)))
assert all(xa(z, xi(z, a, b)) == max(a, b) and xb(z, xi(z, a, b)) == min(a, b) and ri(z, a, b) == ri(z, b, a) and org(z, a, b) < 4 and ora(z, ri(z, a, b)) == max(pm(z, org(z, a, b), a), pm(z, org(z, a, b), b)) and orb(z, ri(z, a, b)) == min(pm(z, org(z, a, b), a), pm(z, org(z, a, b), b)) and all(ri(z, pm(z, g, a), pm(z, g, b)) == ri(z, a, b) for g in range(4)) for z in range(2) for a in range(nO(z)) for b in range(nO(z)))
assert all(pl(z, t, a, b) < onp(z, t, s2(z, a, b)) and pa(z, t, s2(z, a, b), pl(z, t, a, b)) == (a if t == 0 else max(a, b)) and pb(z, t, s2(z, a, b), pl(z, t, a, b)) == (b if t == 0 else min(a, b)) for z in range(2) for t in range(2) for a in range(nO(z)) for b in range(nO(z)))

def ND() -> Nat: ...
def dt(i0: Nat, i1: Nat) -> Nat: ...
def prm(i0: Nat) -> Nat: ...
def glo(i0: Nat) -> Nat: ...
def dc(i0: Nat) -> Real: ...
def EU() -> Real: ...
@table(nO(1), nO(1))
def hp(a: Nat, b: Nat) -> Real:
    return kin(off(1) + a, off(1) + b) - sum(nz(k) * pn(0, k, off(1) + a, off(1) + b) for k in range(4))
@table(nO(1), nO(1))
def hq(a: Nat, q: Nat) -> Real:
    return sum(hp(a, b) * cf(1, q, b) for b in range(nO(1)))
@table(nO(1), nO(1))
def hu(p: Nat, q: Nat) -> Real:
    return sum(cf(1, p, a) * hq(a, q) for a in range(nO(1))) + (enuc - EU()) / 6 * dl(p, q)
def pj(m: Nat) -> Nat:
    return 1 if m < 1 else 2 if m < 3 else 3 if m < 6 else 4 if m < 10 else 5
def pii(m: Nat) -> Nat:
    return m - pj(m) * (pj(m) - 1) // 2
def rst(m: Nat, k: Nat) -> Nat:
    return k if k < pii(m) else k + 1 if k + 1 < pj(m) else k + 2
@table(ND() * 15)
def key(e: Nat) -> Nat:
    return ((dt(e // 15, rst(e % 15, 0)) * 512 + dt(e // 15, rst(e % 15, 1))) * 512 + dt(e // 15, rst(e % 15, 2))) * 512 + dt(e // 15, rst(e % 15, 3))
@table(ND() * 15)
def uP(t: Nat) -> Nat:
    return dt(prm(t) // 15, pii(prm(t) % 15))
@table(ND() * 15)
def uR(t: Nat) -> Nat:
    return dt(prm(t) // 15, pj(prm(t) % 15))
@table(ND() * 15)
def uX(t: Nat) -> Real:
    return dc(prm(t) // 15) * (-real(1)) ** (pii(prm(t) % 15) + pj(prm(t) % 15) + 1)
@table(ND() * 15)
def uK(t: Nat) -> Nat:
    return key(prm(t))
def upper() -> Real:
    @table(onr(1), onx(1))
    def Etu(i: Nat, x: Nat) -> Real:
        return ee(0, off(1) + ora(1, i), off(1) + orb(1, i), off(1) + xa(1, x), off(1) + xb(1, x)) if ri(1, xa(1, x), xb(1, x)) <= i else 0
    def Ehu(a: Nat, b: Nat, c: Nat, d: Nat) -> Real:
        return Etu(ri(1, a, b), xi(1, pm(1, org(1, a, b), c), pm(1, org(1, a, b), d)))
    def Egu(a: Nat, b: Nat, c: Nat, d: Nat) -> Real:
        return Ehu(a, b, c, d) if ri(1, c, d) <= ri(1, a, b) else Ehu(c, d, a, b)
    def A0u(a: Nat, b: Nat, c: Nat, d: Nat) -> Real:
        return 4 * sum(ch(sy(1, b), h) * sum(ch(sy(1, c), k) * sum(ch(sy(1, d), l) * Egu(ob(1, a), pm(1, h, ob(1, b)), pm(1, k, ob(1, c)), pm(1, l, ob(1, d))) for l in range(4)) for k in range(4)) for h in range(4))
    @table(onx(1), onp(1, 1, 0))
    def T0u(x: Nat, y: Nat) -> Real:
        s = s2(1, xa(1, x), xb(1, x))
        return A0u(xa(1, x), xb(1, x), pa(1, 1, s, y), pb(1, 1, s, y)) if y < onp(1, 1, s) else 0
    def G0u(a: Nat, b: Nat, c: Nat, d: Nat) -> Real:
        return T0u(xi(1, a, b), pl(1, 1, c, d))
    def A1u(a: Nat, b: Nat, c: Nat, d: Nat) -> Real:
        y = sy(1, c)
        j = lc(1, c)
        return sum(Uo(1, y, j, k) * G0u(a, b, gi(1, y, k), d) for k in range(sz(1, y)))
    @table(onx(1), onp(1, 0, 0))
    def T1u(x: Nat, y: Nat) -> Real:
        s = s2(1, xa(1, x), xb(1, x))
        return A1u(xa(1, x), xb(1, x), pa(1, 0, s, y), pb(1, 0, s, y)) if y < onp(1, 0, s) else 0
    def G1u(a: Nat, b: Nat, c: Nat, d: Nat) -> Real:
        return T1u(xi(1, a, b), pl(1, 0, c, d))
    def A2u(a: Nat, b: Nat, c: Nat, d: Nat) -> Real:
        y = sy(1, d)
        j = lc(1, d)
        return sum(Uo(1, y, j, k) * G1u(a, b, c, gi(1, y, k)) for k in range(sz(1, y)))
    @table(onx(1), onp(1, 1, 0))
    def T2u(x: Nat, y: Nat) -> Real:
        s = s2(1, xa(1, x), xb(1, x))
        return A2u(xa(1, x), xb(1, x), pa(1, 1, s, y), pb(1, 1, s, y)) if y < onp(1, 1, s) else 0
    def G2u(a: Nat, b: Nat, c: Nat, d: Nat) -> Real:
        return T2u(xi(1, a, b), pl(1, 1, c, d))
    def A3u(a: Nat, b: Nat, c: Nat, d: Nat) -> Real:
        y = sy(1, c)
        j = lc(1, c)
        return sum(Uo(1, y, j, k) * G2u(gi(1, y, k), d, a, b) for k in range(sz(1, y)))
    @table(onx(1), onp(1, 0, 0))
    def T3u(x: Nat, y: Nat) -> Real:
        s = s2(1, xa(1, x), xb(1, x))
        return A3u(xa(1, x), xb(1, x), pa(1, 0, s, y), pb(1, 0, s, y)) if y < onp(1, 0, s) else 0
    def G3u(a: Nat, b: Nat, c: Nat, d: Nat) -> Real:
        return T3u(xi(1, a, b), pl(1, 0, c, d))
    def A4u(a: Nat, b: Nat, c: Nat, d: Nat) -> Real:
        y = sy(1, d)
        j = lc(1, d)
        return sum(Uo(1, y, j, k) * G3u(a, b, c, gi(1, y, k)) for k in range(sz(1, y)))
    @table(onx(1), onp(1, 1, 0))
    def T4u(x: Nat, y: Nat) -> Real:
        s = s2(1, xa(1, x), xb(1, x))
        return A4u(xa(1, x), xb(1, x), pa(1, 1, s, y), pb(1, 1, s, y)) if y < onp(1, 1, s) else 0
    def G4u(a: Nat, b: Nat, c: Nat, d: Nat) -> Real:
        return T4u(xi(1, a, b), pl(1, 1, c, d))
    def ERu(a: Nat, b: Nat, c: Nat, d: Nat) -> Real:
        return G4u(a, b, c, d) if s2(1, a, b) == s2(1, c, d) else 0
    def g1(p: Nat, q: Nat, r: Nat, s: Nat) -> Real:
        return ERu(p // 2, q // 2, r // 2, s // 2) if p % 2 == q % 2 and r % 2 == s % 2 else 0
    def g2(p: Nat, q: Nat, r: Nat, s: Nat) -> Real:
        return hu(p // 2, q // 2) / 5 if p % 2 == q % 2 and r == s else 0
    def g3(p: Nat, q: Nat, r: Nat, s: Nat) -> Real:
        return g1(p, q, r, s) if p != q and r != s else g1(p, q, r, s) + g2(p, q, r, s) + g2(r, s, p, q)
    def g4(t: Nat, u: Nat) -> Real:
        return uX(u) * (g3(uP(t), uP(u), uR(t), uR(u)) - g3(uP(t), uR(u), uR(t), uP(u)))
    @table(ND() * 15)
    def row(t: Nat) -> Real:
        return uX(t) * (g4(t, t) + 2 * sum(g4(t, glo(t) + k) for k in range(t - glo(t))))
    return sum(row(t) for t in range(ND() * 15))
assert nO(1) <= 256
assert all(dt(i, 0) < dt(i, 1) and dt(i, 1) < dt(i, 2) and dt(i, 2) < dt(i, 3) and dt(i, 3) < dt(i, 4) and dt(i, 4) < dt(i, 5) and dt(i, 5) < 2 * nO(1) and sum(dt(i, k) % 2 for k in range(6)) == 3 for i in range(ND()))
assert all(prm(t) < ND() * 15 and glo(t) <= t and uK(glo(t)) == uK(t) and (glo(t) == 0 or uK(glo(t) - 1) < uK(t)) for t in range(ND() * 15))
assert all(uK(t) < uK(t + 1) or (uK(t) == uK(t + 1) and prm(t) < prm(t + 1)) for t in range(ND() * 15 - 1))
assert show(upper()) < 0

def nw() -> Nat: ...
def ng() -> Nat: ...
def na() -> Nat: ...
def gn(i0: Nat) -> Nat: ...
def gx(i0: Nat, i1: Nat) -> Real: ...
def wc(i0: Nat) -> Real: ...
def eta() -> Real: ...
def th() -> Real: ...
def cz() -> Real: ...
def dw() -> Real: ...
def W0() -> Nat:
    return ng() + na()
def gp(k: Nat, i: Nat) -> Real:
    return gx(k, i - 1)
def gq(k: Nat, i: Nat) -> Real:
    return gx(k, min(i + 1, gn(k) - 1))
def cv(q: Real, r: Real) -> Real:
    return exp(-((q + r) / 2)) * max(real(0), min(1 + (r - q) / 2, 6 * (1 - abs((r - q) / 2))))
def lo1(k: Nat, a: Real, c: Real, i: Nat) -> Real:
    return 0 if i == 0 or i + 1 == gn(k) else min(cv(a * (gx(k, i) - c) ** 2, a * (gx(k, i + 1) - c) ** 2), cv(a * (gx(k, i) - c) ** 2, a * (gx(k, i - 1) - c) ** 2))
def hi1(k: Nat, a: Real, c: Real, i: Nat) -> Real:
    return exp(a * max(gx(k, i) - gp(k, i), gq(k, i) - gx(k, i)) ** 2 / 4 - a * (gx(k, i) - c) ** 2)
def wa(r: Nat) -> Real:
    return ea(W0() + 4 * r)
def wx(r: Nat, k: Nat) -> Real:
    return ec(W0() + 4 * r, k)
@table(3, gn(2), nw())
def lo2(k: Nat, i: Nat, r: Nat) -> Real:
    return lo1(k, wa(r), wx(r, k), i) + (lo1(k, wa(r), -wx(r, k), i) if k < 2 else 0)
@table(3, gn(2), nw())
def hi2(k: Nat, i: Nat, r: Nat) -> Real:
    return hi1(k, wa(r), wx(r, k), i) + (hi1(k, wa(r), -wx(r, k), i) if k < 2 else 0)
@table(3, gn(2), 4)
def nrr(k: Nat, i: Nat, a: Nat) -> Real:
    return max(real(0), max(gp(k, i) - nr(a, k), nr(a, k) - gq(k, i))) ** 2
@table(gn(0), gn(1), nw())
def lo3(i: Nat, j: Nat, r: Nat) -> Real:
    return wc(r) * lo2(0, i, r) * lo2(1, j, r)
@table(gn(0), gn(1), nw())
def hi3(i: Nat, j: Nat, r: Nat) -> Real:
    return wc(r) / wa(r) * hi2(0, i, r) * hi2(1, j, r)
def cap(r: Real) -> Real:
    return exp(-mu * r) / max(r, real(3) / 1000)
def wmi(k: Nat) -> Real:
    return sqrt(pi / ea(W0() + k)) ** 3 / wc(k // 4)
assert 0 < eta() and 0 < th() and dw() + (1 + eta()) * 0.048 <= 1 - th()
assert all(0 < gn(k) and all(gx(k, 0) <= nr(a, k) and nr(a, k) <= gx(k, gn(k) - 1) for a in range(4)) and all(gx(k, 0) <= -abs(wx(r, k)) and abs(wx(r, k)) <= gx(k, gn(k) - 1) for r in range(nw())) for k in range(3))
assert all(0 < wc(r) and all(ea(W0() + (4 * r + g)) == wa(r) and all(ec(W0() + (4 * r + g), k) == ch(g, (k + 1) % 3) * wx(r, k) for k in range(3)) for g in range(4)) for r in range(nw()))
assert all((1 + eta()) * sum(nz(a) * cap(sqrt(nrr(0, i, a) + nrr(1, j, a) + nrr(2, l, a))) for a in range(4)) <= cz() + sum(lo3(i, j, r) * lo2(2, l, r) for r in range(nw())) and sum(hi3(i, j, r) * hi2(2, l, r) for r in range(nw())) <= dw() for i in range(gn(0)) for j in range(gn(1)) for l in range(gn(2)))
assert all(gp(k, i) <= gx(k, i) and gx(k, i) <= gq(k, i) for k in range(3) for i in range(gn(k)))

def al(i0: Nat) -> Nat: ...
def kr() -> Nat: ...
def gd(i0: Nat, i1: Nat, i2: Nat) -> Real: ...
def GI(i0: Nat, i1: Nat) -> Real: ...
def H1(i0: Nat, i1: Nat) -> Real: ...
def e0() -> Real: ...
def gmm() -> Real: ...
def kap(i0: Nat) -> Real: ...
def dG(i0: Nat) -> Real: ...
def Ls(i0: Nat, i1: Nat) -> Real: ...
def MM() -> Nat:
    return nO(0)
def nb() -> Nat:
    return na() + nw() * 4
def NN() -> Nat:
    return ng() + nb()
@table(MM(), ng())
def ld(j: Nat, a: Nat) -> Real:
    return sum(nz(t) * gd(t, j, a) for t in range(4)) + (e0() + gmm() ** 2 / 2) * gd(4, j, a)
def Mf(m: Nat, a: Nat, b: Nat) -> Real:
    return pn(2, m, a, b) if m < 4 else sum(nz(t) * pn(0, t, a, b) for t in range(4)) if m == 4 else kin(a, b)
@table(6, ng(), ng())
def Mt(m: Nat, a: Nat, b: Nat) -> Real:
    return Mf(m, a, b) if b <= a else 0
@table(6, MM(), ng())
def Md(m: Nat, j: Nat, a: Nat) -> Real:
    return sum(gd(min(m, 4), j, b) * Mt(m, max(a, b), min(a, b)) for b in range(ng()))
def Mq(m: Nat, i: Nat, j: Nat) -> Real:
    return sum(gd(min(m, 4), i, a) * Md(m, j, a) for a in range(ng()))
@table(NN(), NN())
def Gh(a: Nat, b: Nat) -> Real:
    return grn(gmm(), a, b) if b <= a else 0
def Ga(a: Nat, b: Nat) -> Real:
    return Gh(max(a, b), min(a, b))
@table(NN(), ng())
def Sa(a: Nat, b: Nat) -> Real:
    return ov(a, b)
@table(NN(), MM())
def Sg(a: Nat, j: Nat) -> Real:
    return sum(gd(4, j, b) * Sa(a, b) for b in range(ng()))
@table(NN(), MM())
def Sf(a: Nat, j: Nat) -> Real:
    return sum(cf(0, j, b) * Sa(a, b) for b in range(MM()))
@table(NN(), MM())
def Gl(a: Nat, j: Nat) -> Real:
    return sum(ld(j, b) * Ga(a, b) for b in range(ng()))
def Gb(a: Nat, i: Nat) -> Real:
    return Gl(a, i) if i < MM() else Ga(a, ng() + (i - MM()))
def Sb(a: Nat, i: Nat) -> Real:
    return Sg(a, i) if i < MM() else 0
@table(MM() + nb(), MM())
def Gf(i: Nat, j: Nat) -> Real:
    return sum(cf(0, j, a) * Gb(a, i) for a in range(MM()))
@table(MM(), MM())
def Gff(j: Nat, l: Nat) -> Real:
    return sum(cf(0, j, a) * sum(cf(0, l, b) * Ga(a, b) for b in range(MM())) for a in range(MM()))
@table(MM() + nb(), MM())
def Lm(i: Nat, j: Nat) -> Real:
    return sum(GI(j, l) * (dl(l, i) - Gf(i, l)) for l in range(MM()))
@table(MM() + nb(), MM())
def Wm(i: Nat, j: Nat) -> Real:
    return 2 * dl(j, i) + (2 / th() - 2) * sum(cf(0, j, a) * Sb(a, i) for a in range(MM())) - (2 * Gf(i, j) + sum(Lm(i, l) * Gff(j, l) for l in range(MM()))) / th()
@table(na(), 4 * kr())
def Lx(k: Nat, j: Nat) -> Real:
    return ch(j % 4, k % 4) * Ls(k // 4, j)
@table(na(), na())
def Gs(k: Nat, l: Nat) -> Real:
    return kap(al(k)) / th() * (Ga(ng() + k, ng() + l) + sum(Lm(MM() + k, j) * Gf(MM() + l, j) for j in range(MM()))) + dl(k, l) * dG(k) + sum(Lx(k, j) * Lx(l, j) for j in range(4 * kr())) if l <= k and al(k) == al(l) else 0
def Gt(k: Nat, l: Nat) -> Real:
    return Gs(max(k, l), min(k, l)) if al(k) == al(l) else 0
def Sq(t: Nat, i: Nat, j: Nat) -> Real:
    return sum(gd(t, i, a) * Sg(a, j) for a in range(ng()))
def Q0(i: Nat, j: Nat) -> Real:
    return (1 - 1 / th()) * Mq(5, i, j) - (e0() + gmm() ** 2 / 2 / th()) * Sq(4, i, j) - (1 + 1 / eta()) * Mq(4, i, j) + sum(nz(t) / eta() * (2 * Sq(t, i, j) - Mq(t, i, j)) for t in range(4))
def Dw(k: Nat, l: Nat) -> Real:
    return (Gt(k, l) if l < na() else 0) if k < na() else 0 if l < na() else dl(k - na(), l - na()) * wmi(k - na())
def Dx(i: Nat, j: Nat) -> Real:
    return (Q0(i, j) - H1(i, j) if j < MM() else 0) if i < MM() else 0 if j < MM() else Dw(i - MM(), j - MM())
def Eb(a: Nat, j: Nat) -> Real:
    return 2 * Sb(a, j) - Gb(a, j)
def Ex(i: Nat, j: Nat) -> Real:
    return (sum(ld(i, a) * Eb(a, j) for a in range(ng())) if i < MM() else Eb(ng() + (i - MM()), j)) / th() + sum(Lm(i, l) * Wm(j, l) for l in range(MM()))
assert off(0) == 0 and 0 < gmm() and th() * gmm() ** 2 / 2 + cz() + e0() <= 0
assert psd(MM() + nb(), lambda i, j: Dx(i, j) + Ex(i, j))

def NR() -> Nat: ...
def rb(i0: Nat) -> Nat: ...
def rl(i0: Nat) -> Nat: ...
def rk(i0: Nat) -> Nat: ...
def xo(i0: Nat) -> Nat: ...
def rowQ(i0: Nat, i1: Nat, i2: Nat) -> Nat: ...
def rowS(i0: Nat, i1: Nat) -> Nat: ...
def rowT(i0: Nat, i1: Nat) -> Nat: ...
def rowX(i0: Nat) -> Nat: ...
def rowH(i0: Nat) -> Nat: ...
def rowU(i0: Nat, i1: Nat, i2: Nat) -> Nat: ...
def rowA(i0: Nat) -> Nat: ...
def rowC(i0: Nat) -> Nat: ...
def mU() -> Nat: ...
def xd(i0: Nat) -> Real: ...
def cN() -> Real: ...
def EL() -> Real: ...
def DM() -> Nat:
    return onp(0, 1, 0)
def XX(b: Nat, i: Nat, k: Nat) -> Real:
    return xd(xo(b) + i * rk(b) + k)
@table(NR(), DM())
def Gm(i: Nat, j: Nat) -> Real:
    b = rb(i)
    n = rl(i)
    return sum(XX(b, n, k) * XX(b, j, k) for k in range(rk(b))) if j <= n else 0
def Kr(i: Nat, j: Nat) -> Real:
    return (Gm(i, rl(j)) if rl(j) <= rl(i) else Gm(j, rl(i))) if rb(i) == rb(j) else 0
def sgn(t: Nat) -> Real:
    return 1 if t == 0 else -real(1)
@table(2, MM(), MM())
def ep(t: Nat, p: Nat, q: Nat) -> Real:
    return (1 if q <= p else real(0)) + (sgn(t) if p <= q else 0)
def KQ(p: Nat, q: Nat, r: Nat, s: Nat) -> Real:
    return sum(Kr(rowQ(t, p, q), rowQ(t, r, s)) * (ep(t, p, q) * ep(t, r, s)) for t in range(2))
def KS(p: Nat, q: Nat, r: Nat, s: Nat) -> Real:
    return Kr(rowS(p, q), rowS(r, s))
def KT(p: Nat, q: Nat, r: Nat, s: Nat) -> Real:
    return Kr(rowT(p, q), rowT(r, s))
def KX(p: Nat, q: Nat) -> Real:
    return Kr(rowX(p), rowX(q))
def KH(p: Nat, q: Nat) -> Real:
    return Kr(rowH(p), rowH(q))
def rU(p: Nat, q: Nat, r: Nat) -> Nat:
    return rowU(p, q, r) if p < mU() and q < mU() else 0
def KU(p: Nat, q: Nat, r: Nat, s: Nat, t: Nat, u: Nat) -> Real:
    return Kr(rU(p, q, r), rU(s, t, u))
def KA(p: Nat, q: Nat, r: Nat, s: Nat) -> Real:
    return Kr(rU(p, q, r), rowA(s))
def KC(p: Nat, q: Nat, r: Nat, s: Nat) -> Real:
    return Kr(rU(p, q, r), rowC(s))
def U1f(q: Nat, r: Nat, t: Nat, u: Nat) -> Real:
    return sum(2 * KU(p, q, r, p, t, u) - KU(p, q, r, t, p, u) - KU(q, p, r, p, t, u) for p in range(MM()))
def U1g(q: Nat, r: Nat, t: Nat, u: Nat) -> Real:
    return U1f(q, r, t, u) if q < mU() and t < mU() else 0
def U2g(q: Nat, r: Nat, t: Nat, u: Nat) -> Real:
    return sum(KU(q, p, r, t, p, u) for p in range(MM())) if q < mU() and t < mU() else 0
def U0g(p: Nat, q: Nat, s: Nat, t: Nat) -> Real:
    return sum(KU(p, q, r, s, t, r) for r in range(MM())) if p < mU() and q < mU() and s < mU() and t < mU() else 0
def Y2(a: Nat, b: Nat, c: Nat, d: Nat) -> Real:
    return KQ(a, b, c, d) + KS(a, c, d, b) - KT(a, c, d, b) - 2 * KT(a, d, c, b) + (KH(a, c) - KX(a, c) + cN() * dl(a, c) if b == d else 0) + U0g(a, b, c, d) + U1g(c, a, b, d) - U2g(d, a, b, c) + 2 * (KA(c, d, b, a) - KC(c, d, b, a))
trH = sum(KH(p, p) for p in range(MM()))
@table(MM(), MM())
def Y1(a: Nat, b: Nat) -> Real:
    return sum(KQ(p, b, a, p) + KQ(b, p, p, a) - 2 * KQ(p, b, p, a) - 2 * KQ(b, p, a, p) + KS(a, p, b, p) + 3 * KT(a, p, b, p) + 4 * KC(p, b, a, p) - 2 * KC(b, p, a, p) + sum(2 * KU(p, q, a, p, q, b) - KU(p, q, a, q, p, b) for q in range(MM())) for p in range(MM())) + 5 * (KX(a, b) - KH(a, b)) - (2 * trH + 10 * cN()) * dl(a, b) + Kr(rowA(a), rowA(b)) - Kr(rowC(a), rowC(b))
Y0 = sum(2 * Kr(rowC(p), rowC(p)) + sum(4 * KQ(p, q, p, q) - 2 * KQ(p, q, q, p) for q in range(MM())) for p in range(MM())) + 12 * trH + 30 * cN()
def Y4(a: Nat, b: Nat, c: Nat, d: Nat) -> Real:
    return Y2(a, b, c, d) + Y2(b, a, d, c) + Y2(c, d, a, b) + Y2(d, c, b, a)
def bP(g: Nat, i: Nat) -> Nat:
    return pa(0, 1, g, i)
def bQ(g: Nat, i: Nat) -> Nat:
    return pb(0, 1, g, i)
def bD(g: Nat) -> Nat:
    return onp(0, 1, g)
@table(onx(0), DM(), 2)
def Yt(x: Nat, j: Nat, t: Nat) -> Real:
    g = s2(0, xa(0, x), xb(0, x))
    return (Y4(xa(0, x), xb(0, x), bP(g, j), bQ(g, j)) if t == 0 else Y4(xa(0, x), xb(0, x), bQ(g, j), bP(g, j))) / (4 * ep(0, xa(0, x), xb(0, x)) * ep(0, bP(g, j), bQ(g, j))) if j <= pl(0, 1, xa(0, x), xb(0, x)) else 0
def Yb(t: Nat, g: Nat, i: Nat, j: Nat) -> Real:
    x = xi(0, bP(g, max(i, j)), bQ(g, max(i, j)))
    return Yt(x, min(i, j), 0) + sgn(t) * Yt(x, min(i, j), 1) - (dl(i, j) if t == 1 and bP(g, i) == bQ(g, i) else 0)
def YS(p: Nat, q: Nat, r: Nat, s: Nat) -> Real:
    return sum(ep(t, p, q) * ep(t, r, s) * Yb(t, s2(0, p, q), pl(0, 1, p, q), pl(0, 1, r, s)) for t in range(2)) if s2(0, p, q) == s2(0, r, s) else 0
def Rs(p: Nat, q: Nat, r: Nat, s: Nat) -> Real:
    return YS(p, q, r, s) + YS(q, p, s, r) + YS(r, s, p, q) + YS(s, r, q, p) - 2 * Y4(p, q, r, s)
tol = 0.00000000000000001
assert rk(rb(0)) == 0 and 0 <= cN() and EL() + Y0 + real(MM()) ** 4 * tol <= enuc + 6 * e0()
assert psd(MM(), lambda p, q: H1(p, q) - Y1(p, q))
assert all(abs(Rs(p, q, r, s)) <= tol for q in range(MM()) for p in range(MM()) for r in range(p + 1 if q <= p else 0) for s in range(p + 1))

def RL() -> Nat: ...
def lT(i0: Nat) -> Nat: ...
def lg(i0: Nat) -> Nat: ...
def lk(i0: Nat) -> Nat: ...
def ls(i0: Nat) -> Nat: ...
def rs(i0: Nat) -> Nat: ...
def ca(i0: Nat) -> Real: ...
def la(i0: Nat, i1: Nat) -> Real: ...
def cb3(a: Nat, k: Nat) -> Real:
    return ca(k) if al(k) == a else 0
@table(na(), na())
def Ac(k: Nat, l: Nat) -> Real:
    return ee(2, ng() + k, ng() + l, ng() + k, ng() + l) if l <= k else 0
@table(na(), 3)
def Ar(k: Nat, b: Nat) -> Real:
    return sum(cb3(b, l) * Ac(max(k, l), min(k, l)) for l in range(na()))
@table(MM(), MM(), 3)
def Xp(c: Nat, d: Nat, a: Nat) -> Real:
    return sum(ca(k) * ee(2, ng() + k, c, ng() + k, d) if al(k) == a else 0 for k in range(na())) if d <= c else 0
@table(3, MM(), MM())
def Xh(a: Nat, c: Nat, q: Nat) -> Real:
    return sum(cf(0, q, d) * Xp(max(c, d), min(c, d), a) for d in range(MM()))
@table(3, MM(), MM())
def Xo(a: Nat, p: Nat, q: Nat) -> Real:
    return sum(cf(0, p, c) * Xh(a, c, q) for c in range(MM()))
@table(3, MM(), MM())
def Gp(a: Nat, p: Nat, q: Nat) -> Real:
    return sum(cb3(a, k) * (Sg(ng() + k, p) * Sg(ng() + k, q)) for k in range(na()))
@table(na(), MM())
def Sfg(l: Nat, j: Nat) -> Real:
    return Sf(ng() + l, j) + Sg(ng() + l, j)
def Sx(k: Nat, l: Nat) -> Real:
    return (ov(ng() + k, ng() + l) + sum(Sg(ng() + k, j) * Sfg(l, j) + Sf(ng() + k, j) * Sg(ng() + l, j) for j in range(MM()))) / 4
@table(na())
def tk(k: Nat) -> Real:
    return ca(k) * sum(ca(l) * Gt(k, l) * Sx(k, l) if al(k) == al(l) else 0 for l in range(na()))
@table(3)
def tau(a: Nat) -> Real:
    return sum(tk(k) if al(k) == a else 0 for k in range(na()))
@table(onr(0), onx(0))
def Etl(i: Nat, x: Nat) -> Real:
    return ee(2, off(0) + ora(0, i), off(0) + orb(0, i), off(0) + xa(0, x), off(0) + xb(0, x)) if ri(0, xa(0, x), xb(0, x)) <= i else 0
def Ehl(a: Nat, b: Nat, c: Nat, d: Nat) -> Real:
    return Etl(ri(0, a, b), xi(0, pm(0, org(0, a, b), c), pm(0, org(0, a, b), d)))
def Egl(a: Nat, b: Nat, c: Nat, d: Nat) -> Real:
    return Ehl(a, b, c, d) if ri(0, c, d) <= ri(0, a, b) else Ehl(c, d, a, b)
def A0l(a: Nat, b: Nat, c: Nat, d: Nat) -> Real:
    return 4 * sum(ch(sy(0, b), h) * sum(ch(sy(0, c), k) * sum(ch(sy(0, d), l) * Egl(ob(0, a), pm(0, h, ob(0, b)), pm(0, k, ob(0, c)), pm(0, l, ob(0, d))) for l in range(4)) for k in range(4)) for h in range(4))
@table(onx(0), onp(0, 1, 0))
def T0l(x: Nat, y: Nat) -> Real:
    s = s2(0, xa(0, x), xb(0, x))
    return A0l(xa(0, x), xb(0, x), pa(0, 1, s, y), pb(0, 1, s, y)) if y < onp(0, 1, s) else 0
def G0l(a: Nat, b: Nat, c: Nat, d: Nat) -> Real:
    return T0l(xi(0, a, b), pl(0, 1, c, d))
def A1l(a: Nat, b: Nat, c: Nat, d: Nat) -> Real:
    y = sy(0, c)
    j = lc(0, c)
    return sum(Uo(0, y, j, k) * G0l(a, b, gi(0, y, k), d) for k in range(sz(0, y)))
# Left out here: 36 repetitive lines, which define T1l, G1l, A2l, T2l, G2l, A3l, T3l, G3l, A4l, T4l, G4l.

def ERl(a: Nat, b: Nat, c: Nat, d: Nat) -> Real:
    return G4l(a, b, c, d) if s2(0, a, b) == s2(0, c, d) else 0
@table(3, MM(), MM())
def Rp(a: Nat, r: Nat, s: Nat) -> Real:
    return Xo(a, r, s) - sum(Gp(a, p, q) * ERl(p, r, q, s) for p in range(MM()) for q in range(MM()))
@table(3, 3)
def Rr(a: Nat, b: Nat) -> Real:
    return sum(cb3(a, k) * Ar(k, b) for k in range(na())) - sum(Gp(a, p, q) * Xo(b, p, q) + Gp(b, p, q) * Rp(a, p, q) for p in range(MM()) for q in range(MM()))
def Lv(m: Nat, i: Nat) -> Real:
    return XX(4 * lT(m) + lg(m), i, lk(m))
def Bf(t: Nat, g: Nat, i: Nat, j: Nat) -> Real:
    return 2 * (ERl(bP(g, i), bP(g, j), bQ(g, i), bQ(g, j)) + sgn(t) * ERl(bP(g, i), bQ(g, j), bQ(g, i), bP(g, j)))
@table(4, DM(), DM())
def Bc(g: Nat, i: Nat, j: Nat) -> Real:
    return Bf(0, g, i, j) if i < bD(g) and j < bD(g) else 0
@table(4, DM(), DM())
def Bd(g: Nat, i: Nat, j: Nat) -> Real:
    return Bf(1, g, i, j) if i < bD(g) and j < bD(g) else 0
@table(RL(), DM())
def Lw(m: Nat, i: Nat) -> Real:
    return Lv(m, i) if i < bD(lg(m)) else 0
@table(RL(), DM())
def BL(m: Nat, i: Nat) -> Real:
    g = lg(m)
    return (sum(Lw(m, j) * Bc(g, i, j) for j in range(bD(g))) if lT(m) == 0 else sum(Lw(m, j) * Bd(g, i, j) for j in range(bD(g)))) if i < bD(g) else 0
@table(RL(), 3)
def RX(m: Nat, a: Nat) -> Real:
    return sum(Lv(m, i) * (Rp(a, bP(lg(m), i), bQ(lg(m), i)) + sgn(lT(m)) * Rp(a, bQ(lg(m), i), bP(lg(m), i))) for i in range(bD(lg(m))))
def Gr(m: Nat, n: Nat) -> Real:
    return (sum(Lw(m, i) * BL(n, i) for i in range(bD(lg(m)))) if lT(m) == lT(n) and lg(m) == lg(n) else 0) + sum(la(m, a) * RX(n, a) + la(n, a) * RX(m, a) + la(m, a) * sum(la(n, b) * Rr(a, b) for b in range(3)) + 2 * tau(a) * la(m, a) * la(n, a) for a in range(3))
assert all(al(k) < 3 for k in range(na())) and all(0 <= show(tau(a)) for a in range(3))
assert all(lT(m) < 2 and lg(m) < 4 and lk(m) < rk(4 * lT(m) + lg(m)) and ls(4 * lT(m) + lg(m)) + lk(m) == m for m in range(RL()))
assert all(ls(4 * t + g) + k < RL() and lT(ls(4 * t + g) + k) == t and lg(ls(4 * t + g) + k) == g and lk(ls(4 * t + g) + k) == k for t in range(2) for g in range(4) for k in range(rk(4 * t + g)))
assert all(bP(g, i) < MM() and bQ(g, i) <= bP(g, i) and s2(0, bP(g, i), bQ(g, i)) == g and pl(0, 1, bP(g, i), bQ(g, i)) == i and pl(0, 1, bQ(g, i), bP(g, i)) == i and all(rb(rs(4 * t + g) + i) == 4 * t + g and rl(rs(4 * t + g) + i) == i for t in range(2)) for g in range(4) for i in range(bD(g)))
assert psd(RL(), lambda m, n: dl(m, n) - Gr(m, n))
assert all(psd(bD(g), lambda i, j: Kr(rs(4 * t + g) + i, rs(4 * t + g) + j) - Yb(t, g, i, j)) for t in range(2) for g in range(4))

assert -21.278483 <= EL() and EU() <= -21.2433119
```

The certificate's arrays, by value or by size: dea: 5807; ec: 5807 × 3; NP = 5807; ng = 1130; na = 3320; nw = 311; wc: 311; eta = 0.025; th = 0.5764972136776055; cz = 0.2616937260512656; dw = 0.37420278632239445; gn = [105, 135, 167]; gmm = 0.9466378582464999; e0 = -0.52; GI: 110 × 110; kap = [1.1, 2.53, 2.07]; gx: 4 × 200; gd: 5 × 110 × 1130; al: 3320; dG: 3320; ca: 3320; kr = 33; Ls: 830 × 132; nO = [110, 113]; off = [0, 5694]; onr = [2126, 2242]; onx = [6105, 6441]; onp = [[[4142, 2790, 3060, 2108], [2126, 1395, 1530, 1054]], [[4371, 3026, 3214, 2158], [2242, 1513, 1607, 1079]]]; ora: 2 × 2242; orb: 2 × 2242; xa: 2 × 6441; xb: 2 × 6441; xi: 2 × 113 × 113; ri: 2 × 113 × 113; org: 2 × 113 × 113; pm: 2 × 4 × 113; sy: 2 × 113; lc: 2 × 113; sz = [[55, 21, 24, 10], [56, 23, 25, 9]]; gi: 2 × 4 × 56; ob: 2 × 113; pa: 2 × 2 × 4 × 4371; pb: 2 × 2 × 4 × 4371; pl: 2 × 2 × 113 × 113; Co: 2 × 4 × 56 × 56; NB = 56; ND = 90000; dt: 90000 × 6; dc: 90000; prm: 1350000; glo: 1350000; EU = -21.243312; H1: 110 × 110; RL = 959; lT: 959; lg: 959; lk: 959; ls = [0, 188, 308, 432, 508, 660, 771, 887, 959]; la: 959 × 3; rowQ: 2 × 110 × 110; rowS: 110 × 110; rowT: 110 × 110; rowX: 110; rowH: 110; rowU: 26 × 26 × 110; rowA: 110; rowC: 110; cN = 0.11508985363807156; NR = 22982; rb: 22982; rl: 22982; rs: 27; rk = [188, 120, 124, 76, 152, 111, 116, 72, 60, 114, 112, 52, 54, 61, 64, 29, 33, 83, 30, 36, 11, 108, 1, 41, 47, 20, 0]; xo: 27; xd: 2275638; mU = 26; EL = -21.278482898018794.

The calls to `show` printed:

```text
[-5.761269805217633116931024e-7 +/- 1.45e-24]
[0.03531224651924878982824612 +/- 4.17e-26]
[0.1815639919346526213576456 +/- 7.35e-27]
[0.1327263641690703264335048 +/- 2.91e-26]
```

## Proof

Comments that start with `-->` or `/->` are Lean's own output: what is new in the first goal and its hypotheses before the next tactic, apart from very long entries. In them, … is a subterm that hasn't changed since that goal or hypothesis was last shown.

```lean
-- Left out here: 1266 repetitive declarations (Config, unit, unitOf, …, erf_d).
section
noncomputable section
namespace B
open QM Real Numerics Filter Topology Set
lemma erf_neg (x : ℝ) : erf (-x) = -erf x := by
  have := intervalIntegral.integral_comp_neg (a:=x) (b:=0) (fun t => exp (-t^2))
  simp only [neg_sq, neg_zero] at this
  rw [erf, erf, ← this, intervalIntegral.integral_symm]; ring
lemma erf_top : Tendsto erf atTop (𝓝 1) := by
  have := (intervalIntegral_tendsto_integral_Ioi 0 (integrable_exp_neg_mul_sq one_pos).integrableOn tendsto_id).const_mul (2/√π)
  rw [integral_gaussian_Ioi] at this
  convert! this using 2
  · simp [erf]
  · field_simp
lemma erf_bot : Tendsto erf atBot (𝓝 (-1)) := by
  simpa [erf_neg] using (erf_top.comp tendsto_neg_atBot_atTop).neg
variable {p q : ℝ}
lemma qb (hp : 0<p) (b r : ℝ) : -p*r^2+b*r ≤ b^2/(2*p) + -(p/2)*r^2 := by
  have : b^2/(2*p) + -(p/2)*r^2 = -p*r^2+b*r + (b-p*r)^2/(2*p) := by field_simp; /-> ⊢ b ^ 2 + -(p ^ 2 * r ^ 2) = 2 * p * r * (-(p * r) + b) + (b - p * r) ^ 2 -/ ring
  rw [this]; /-> ⊢ -p * r ^ 2 + b * r ≤ -p * r ^ 2 + b * r + (b - p * r) ^ 2 / (2 * p) -/ exact le_add_of_nonneg_right (by positivity)
def jf (k : ℕ) (p b r : ℝ) := r^k*exp (-p*r^2+b*r)
lemma jf_i (hp : 0<p) (k b) : IntegrableOn (jf k p b) (Ioi 0) := by
  have := (integrable_rpow_mul_exp_neg_mul_sq (half_pos hp) (s:=(k:ℕ)) (by linarith [k.cast_nonneg (α:=ℝ)])).norm.const_mul (exp (b^2/(2*p)))
  --> this : Integrable (fun x => rexp (b ^ 2 / (2 * p)) * ‖x ^ ↑k * rexp (-(p / 2) * x ^ 2)‖) volume
  refine (this.mono' (by unfold jf; fun_prop) (.of_forall fun r => ?_)).integrableOn
  --> r : ℝ  ⊢ ‖jf k p b r‖ ≤ rexp (b ^ 2 / (2 * p)) * ‖r ^ ↑k * rexp (-(p / 2) * r ^ 2)‖
  simp only [jf, rpow_natCast, norm_mul, norm_eq_abs, abs_exp]
  --> ⊢ |r ^ k| * rexp (-p * r ^ 2 + b * r) ≤ rexp (b ^ 2 / (2 * p)) * (|r ^ k| * rexp (-(p / 2) * r ^ 2))
  grw [qb hp]; rw [exp_add]; /-> ⊢ |r ^ k| * (rexp (b ^ 2 / (2 * p)) * rexp (-(p / 2) * r ^ 2)) ≤ … -/ exact le_of_eq (by ring)
lemma jf_r (hp : 0<p) (k : ℕ) (b) : ∫ r in Ioi 0, jf (k+1) p b r = (b*(∫ r in Ioi 0, jf k p b r)+k*(∫ r in Ioi 0, jf (k-1) p b r)+0^k)/(2*p) := by
  have d (r) : HasDerivAt (jf k p b) (b*jf k p b r+k*jf (k-1) p b r-2*p*jf (k+1) p b r) r := by
    refine ((hasDerivAt_pow k r).mul (((hasDerivAt_pow 2 r).const_mul (-p)).fun_add ((hasDerivAt_id' r).const_mul b)).exp).congr_deriv ?_
    --> ⊢ ↑k * r ^ (k - 1) * rexp (-p * r ^ 2 + b * r) + r ^ k * (rexp (-p * r ^ 2 + b * r) * (-p * (↑2 * r ^ (2 - 1)) + b * 1)) = … - 2 * p * jf (k + 1) p b r
    simp [jf]; /-> ⊢ ↑k * r ^ (k - 1) * rexp (-(p * r ^ 2) + b * r) + r ^ k * (rexp (-(p * r ^ 2) + b * r) * (-(p * (2 * r)) + b)) = b * (r ^ k * rexp (-(p * r ^ 2) + b * r)) + ↑k * (r ^ (k - 1) * rexp (-(p * r ^ 2) + b * r)) - 2 * p * (r ^ (k + 1) * rexp (-(p * r ^ 2) + b * r)) -/ ring
  have i (c k) := (jf_i hp k b).const_mul c
  --> i : ∀ (c : ℝ) (k : ℕ), Integrable (fun x => c * jf k p b x) (volume.restrict (Ioi 0))
  have I := ((i b k).fun_add (i k (k-1))).sub (i (2*p) (k+1))
  --> I : Integrable ((fun i => b * jf k p b i + ↑k * jf (k - 1) p b i) - fun x => 2 * p * jf (k + 1) p b x) (volume.restrict (Ioi 0))
  have := integral_Ioi_of_hasDerivAt_of_tendsto' (fun r _ => d r) I (tendsto_zero_of_hasDerivAt_of_integrableOn_Ioi (fun r _ => d r) I (jf_i hp k b))
  --> this : ∫ (x : ℝ) in Ioi 0, b * jf k p b x + ↑k * jf (k - 1) p b x - 2 * p * jf (k + 1) p b x = 0 - jf k p b 0
  rw [integral_sub ((i _ _).fun_add (i _ _)) (i _ _), integral_add (i _ _) (i _ _), show jf k p b 0 = 0^k by simp [jf]] at this
  --> this : ((∫ (a : ℝ) in Ioi 0, b * jf k p b a) + ∫ (a : ℝ) in Ioi 0, ↑k * jf (k - 1) p b a) - ∫ (a : ℝ) in Ioi 0, 2 * p * jf (k + 1) p b a = 0 - 0 ^ k
  simp only [integral_const_mul] at this
  --> this : ((b * ∫ (a : ℝ) in Ioi 0, jf k p b a) + ↑k * ∫ (a : ℝ) in Ioi 0, jf (k - 1) p b a) - 2 * p * ∫ (a : ℝ) in Ioi 0, jf (k + 1) p b a = 0 - 0 ^ k
  field_simp; /-> ⊢ (∫ (r : ℝ) in Ioi 0, jf (k + 1) p b r) * 2 * p = … + 0 ^ k -/ linarith
lemma jf_e (hp : 0<p) {k} (hk : k≤3) (b) : ∫ r in Ioi 0, jf k p b r = JJ k p b := by
  have h0 : ∫ r in Ioi 0, jf 0 p b r = JJ 0 p b := by
    have i := jf_i hp 0 b
    --> i : IntegrableOn (jf 0 p b) (Ioi 0) volume
    obtain ⟨s,hs,rfl⟩ : ∃ s, 0<s ∧ s^2=p := ⟨√p, by positivity, sq_sqrt hp.le⟩
    --> ⊢ ∫ (r : ℝ) in Ioi 0, jf 0 (s ^ 2) b r = JJ 0 (s ^ 2) b
    rw [integral_Ioi_of_hasDerivAt_of_tendsto' (f:=fun r => √π/(2*s)*exp ((b/(2*s))^2)*erf (s*r+ -(b/(2*s)))) (fun r _ => ?_) i
      ((erf_top.comp (tendsto_atTop_add_const_right _ _ (tendsto_id.const_mul_atTop hs))).const_mul _)]
    --> ⊢ √π / (2 * s) * rexp ((b / (2 * s)) ^ 2) * 1 - √π / (2 * s) * rexp ((b / (2 * s)) ^ 2) * erf (s * 0 + -(b / (2 * s))) = JJ 0 (s ^ 2) b
    · simp [JJ, sqrt_sq hs.le, erf_neg]; /-> ⊢ … + … * erf (b / (2 * s)) = √π / (2 * s) * rexp ((b / (2 * s)) ^ 2) * (1 + erf (b / (2 * s))) -/ ring
    --> r : ℝ;  x✝ : r ∈ Ici 0
    --> ⊢ HasDerivAt (fun r => √π / (2 * s) * rexp ((b / (2 * s)) ^ 2) * erf (s * r + -(b / (2 * s)))) (jf 0 (s ^ 2) b r) r
    refine (((erf_d _).comp r (((hasDerivAt_id' r).const_mul s).add_const _)).const_mul _).congr_deriv ?_
    --> ⊢ … * (2 / √π * rexp (-(s * r + -(b / (2 * s))) ^ 2) * (s * 1)) = jf 0 (s ^ 2) b r
    rw [jf, show -s^2*r^2+b*r = (b/(2*s))^2+ -(s*r+ -(b/(2*s)))^2 by field_simp; ring, exp_add]
    --> ⊢ … = r ^ 0 * (rexp ((b / (2 * s)) ^ 2) * rexp (-(s * r + -(b / (2 * s))) ^ 2))
    field_simp
  have h1 := jf_r hp 0 b
  --> h1 : ∫ (r : ℝ) in Ioi 0, jf (0 + 1) p b r = (((b * ∫ (r : ℝ) in Ioi 0, jf 0 p b r) + ↑0 * ∫ (r : ℝ) in Ioi 0, jf (0 - 1) p b r) + 0 ^ 0) / (2 * p)
  have h2 := jf_r hp 1 b
  --> h2 : ∫ (r : ℝ) in Ioi 0, jf (1 + 1) p b r = (((b * ∫ (r : ℝ) in Ioi 0, jf 1 p b r) + ↑1 * ∫ (r : ℝ) in Ioi 0, jf (1 - 1) p b r) + 0 ^ 1) / (2 * p)
  have h3 := jf_r hp 2 b
  --> h3 : ∫ (r : ℝ) in Ioi 0, jf (2 + 1) p b r = (((b * ∫ (r : ℝ) in Ioi 0, jf 2 p b r) + ↑2 * ∫ (r : ℝ) in Ioi 0, jf (2 - 1) p b r) + 0 ^ 2) / (2 * p)
  norm_num at h1 h2 h3
  --> h1 : ∫ (r : ℝ) in Ioi 0, jf 1 p b r = ((b * ∫ (r : ℝ) in Ioi 0, jf 0 p b r) + 1) / (2 * p)
  --> h2 : ∫ (r : ℝ) in Ioi 0, jf 2 p b r = (… + ∫ (r : ℝ) in Ioi 0, jf 0 p b r) / (2 * p)
  --> h3 : ∫ (r : ℝ) in Ioi 0, jf 3 p b r = (… + 2 * ∫ (r : ℝ) in Ioi 0, jf 1 p b r) / (2 * p)
  interval_cases k <;> simp [h0,h1,h2,h3,JJ]

def gs (a : ℝ) (c x : Space) := exp (-a*‖x-c‖^2)
def vv (w : ℕ) (r : ℝ) := r^w*exp (-mw w*r)/r
@[fun_prop] lemma vv_m (w) : Measurable (vv w) := by unfold vv; /-> ⊢ Measurable fun r => r ^ w * rexp (-mw w * r) / r -/ fun_prop
@[fun_prop] lemma gs_c (a c) : Continuous (gs a c) := by unfold gs; fun_prop
lemma gs_t (hp : 0<p) (c) : Trial (gs p c) := by unfold gs; fun_prop (disch:=positivity)
lemma vv_n (w) (x : Space) : 0 ≤ vv w ‖x‖ := by unfold vv; /-> ⊢ 0 ≤ ‖x‖ ^ w * rexp (-mw w * ‖x‖) / ‖x‖ -/ positivity
lemma vg_i (hp : 0<p) (w) (R c : Space) : Integrable fun x => vv w ‖x-R‖*gs p c x := by
  have t := gs_t (half_pos hp) c
  --> t : Trial (gs (p / 2) c)
  have : Integrable fun x => exp (|mw w| *‖c-R‖+|mw w|^2/(2*p))*(‖x-R‖^w/‖x-R‖*gs (p/2) c x) := by fun_prop
  refine this.mono' (Measurable.aestronglyMeasurable (by fun_prop)) (.of_forall fun x => ?_)
  --> x : Space
  --> ⊢ ‖vv w ‖x - R‖ * gs p c x‖ ≤ rexp (|mw w| * ‖c - R‖ + |mw w| ^ 2 / (2 * p)) * (‖x - R‖ ^ w / ‖x - R‖ * gs (p / 2) c x)
  rw [norm_of_nonneg (by unfold vv gs; /-> ⊢ 0 ≤ ‖x - R‖ ^ w * rexp (-mw w * ‖x - R‖) / ‖x - R‖ * rexp (-p * ‖x - c‖ ^ 2) -/ positivity)]
  --> ⊢ vv w ‖x - R‖ * gs p c x ≤ …
  have h : -mw w*‖x-R‖+ -p*‖x-c‖^2 ≤ (|mw w| *‖c-R‖+|mw w|^2/(2*p))+ -(p/2)*‖x-c‖^2 := by
    have : -mw w*‖x-R‖ ≤ |mw w| *(‖x-c‖+‖c-R‖) := mul_le_mul (neg_le_abs _) (norm_sub_le_norm_sub_add_norm_sub _ _ _) (norm_nonneg _) (abs_nonneg _)
    linarith [qb hp |mw w| ‖x-c‖]
  have := mul_le_mul_of_nonneg_left (exp_le_exp.2 h) (by positivity : 0≤‖x-R‖^w/‖x-R‖)
  --> this : ‖x - R‖ ^ w / ‖x - R‖ * rexp (-mw w * ‖x - R‖ + -p * ‖x - c‖ ^ 2) ≤ ‖x - R‖ ^ w / ‖x - R‖ * rexp (|mw w| * ‖c - R‖ + |mw w| ^ 2 / (2 * p) + -(p / 2) * ‖x - c‖ ^ 2)
  rw [exp_add, exp_add] at this
  --> this : ‖x - R‖ ^ w / ‖x - R‖ * (rexp (-mw w * ‖x - R‖) * rexp (-p * ‖x - c‖ ^ 2)) ≤ ‖x - R‖ ^ w / ‖x - R‖ * (rexp (|mw w| * ‖c - R‖ + |mw w| ^ 2 / (2 * p)) * rexp (-(p / 2) * ‖x - c‖ ^ 2))
  unfold vv gs; /-> ⊢ ‖x - R‖ ^ w * rexp (-mw w * ‖x - R‖) / ‖x - R‖ * rexp (-p * ‖x - c‖ ^ 2) ≤ … * (‖x - R‖ ^ w / ‖x - R‖ * rexp (-(p / 2) * ‖x - c‖ ^ 2)) -/ linear_combination this
lemma vg_e (hp : 0<p) {w} (hw : w≤2) (R c : Space) : ∫ x, vv w ‖x-R‖*gs p c x = kn w p (‖c-R‖^2) := by
  by_cases h : c=R
  --> h : c = R
  · subst h
    --> ⊢ ∫ (x : Space), vv w ‖x - c‖ * gs p c x = kn w p (‖c - c‖ ^ 2)
    refine (Transforms.radial c (fun r => vv w r*exp (-p*r^2)) (by fun_prop)).integral.trans ?_
    --> ⊢ ∫ (p_1 : ℝ) in Ioi 0, 4 * π * p_1 ^ 2 * (vv w p_1 * rexp (-p * p_1 ^ 2)) = kn w p (‖c - c‖ ^ 2)
    simp only [kn]; rw [if_pos (by simp), ← jf_e hp (by omega), ← integral_const_mul]
    --> ⊢ … = ∫ (a : ℝ) in Ioi 0, 4 * π * jf (w + 1) p (-mw w) a
    refine setIntegral_congr_fun measurableSet_Ioi fun r (hr : 0<r) => ?_
    --> r : ℝ;  hr : 0 < r  ⊢ 4 * π * r ^ 2 * (vv w r * rexp (-p * r ^ 2)) = 4 * π * jf (w + 1) p (-mw w) r
    simp only [vv,jf,exp_add]; field_simp; /-> ⊢ r * r ^ w = r ^ (w + 1) -/ ring
  --> h : ¬c = R
  have hd : 0<‖c-R‖ := norm_sub_pos_iff.2 h
  have T := Transforms.bipolar hd (norm_sub_rev R c) (fun r => vv w r.1*exp (-p*r.2^2)) (by fun_prop)
  --> T : Transforms (fun x => vv w (‖x - R‖, ‖x - c‖).1 * rexp (-p * (‖x - R‖, ‖x - c‖).2 ^ 2)) {(r, s) | ‖c - R‖ < r + s ∧ r < s + ‖c - R‖ ∧ s < r + ‖c - R‖} fun x => match x with | (r, s) => 2 * π / ‖c - R‖ * r * s * (vv w (r, s).1 * rexp (-p * (r, s).2 ^ 2))
  have I := T.integrable.1 (vg_i hp w R c)
  --> I : IntegrableOn (fun x => match x with | (r, s) => 2 * π / ‖c - R‖ * r * s * (vv w (r, s).1 * rexp (-p * (r, s).2 ^ 2))) {(r, s) | ‖c - R‖ < r + s ∧ r < s + ‖c - R‖ ∧ s < r + ‖c - R‖} volume
  refine T.integral.trans ?_
  --> ⊢ (∫ (p_1 : ℝ × ℝ) in {(r, s) | ‖c - R‖ < r + s ∧ r < s + ‖c - R‖ ∧ s < r + ‖c - R‖}, match p_1 with | (r, s) => 2 * π / ‖c - R‖ * r * s * (vv w (r, s).1 * rexp (-p * (r, s).2 ^ 2))) = kn w p (‖c - R‖ ^ 2)
  clear T
  generalize ‖c-R‖ = d at *
  --> d : ℝ;  hd : 0 < d
  --> I : IntegrableOn (fun x => match x with | (r, s) => 2 * π / d * r * s * …) {(r, s) | d < r + s ∧ r < s + d ∧ s < r + d} volume
  --> ⊢ (∫ (p_1 : ℝ × ℝ) in {(r, s) | d < r + s ∧ r < s + d ∧ s < r + d}, match p_1 with | (r, s) => 2 * π / d * r * s * …) = kn w p (d ^ 2)
  simp only [kn] at I ⊢
  --> I : IntegrableOn (fun x => 2 * π / d * x.1 * x.2 * (vv w x.1 * rexp (-p * x.2 ^ 2))) {x | d < x.1 + x.2 ∧ x.1 < x.2 + d ∧ x.2 < x.1 + d} volume
  --> ⊢ ∫ (p_1 : ℝ × ℝ) in {x | d < x.1 + x.2 ∧ x.1 < x.2 + d ∧ x.2 < x.1 + d}, 2 * π / d * p_1.1 * p_1.2 * (vv w p_1.1 * rexp (-p * p_1.2 ^ 2)) = if d ^ 2 = 0 then 4 * π * JJ (w + 1) p (-mw w) else π / (p * √(d ^ 2)) * rexp (-p * d ^ 2) * (JJ w p (2 * p * √(d ^ 2) - mw w) - JJ w p (-(2 * p * √(d ^ 2)) - mw w))
  have ms : MeasurableSet {x : ℝ×ℝ | d<x.1+x.2 ∧ x.1<x.2+d ∧ x.2<x.1+d} := by measurability
  rw [if_neg (by positivity), sqrt_sq hd.le, ← jf_e hp (by omega), ← jf_e hp (by omega), ← integral_sub (jf_i hp _ _) (jf_i hp _ _), ← integral_const_mul, ← integral_indicator ms, ← integral_indicator measurableSet_Ioi]
  --> ⊢ ∫ (x : ℝ × ℝ), ….indicator (fun p_1 => …) x ∂volume = ∫ (x : ℝ), (Ioi 0).indicator (fun a => π / (p * d) * rexp (-p * d ^ 2) * (jf w p (2 * p * d - mw w) a - jf w p (-(2 * p * d) - mw w) a)) x
  refine (integral_prod _ (I.integrable_indicator ms)).trans ?_
  --> ⊢ ∫ (x : ℝ) (y : ℝ), … (fun x => 2 * π / d * x.1 * x.2 * (vv w x.1 * rexp (-p * x.2 ^ 2))) (x, y) = …
  congr 1; ext r
  --> r : ℝ  ⊢ ∫ (y : ℝ), … … (r, y) = (Ioi 0).indicator … r
  by_cases hr : 0<r
  --> hr : 0 < r
  · rw [indicator_of_mem (show r ∈ Ioi 0 from hr)]
    --> ⊢ … = π / (p * d) * rexp (-p * d ^ 2) * (jf w p (2 * p * d - mw w) r - jf w p (-(2 * p * d) - mw w) r)
    trans ∫ s in |r-d|..r+d, 2*π/d*r*s*(vv w r*exp (-p*s^2))
    --> ⊢ … = ∫ (s : ℝ) in |r - d|..r + d, 2 * π / d * r * s * (vv w r * rexp (-p * s ^ 2))
    · rw [intervalIntegral.integral_of_le (by grind), integral_Ioc_eq_integral_Ioo, ← integral_indicator measurableSet_Ioo]
      --> ⊢ … = ∫ (x : ℝ), (Ioo |r - d| (r + d)).indicator (fun t => 2 * π / d * r * t * (vv w r * rexp (-p * t ^ 2))) x ∂volume
      congr 1; ext s; simp only [indicator_apply]; /-> s : ℝ  ⊢ (if (r, s) ∈ … then 2 * π / d * r * s * (vv w r * rexp (-p * s ^ 2)) else 0) = if s ∈ Ioo |r - d| (r + d) then 2 * π / d * r * s * (vv w r * rexp (-p * s ^ 2)) else 0 -/ exact if_congr (by simp; grind) rfl rfl
    --> ⊢ ∫ (s : ℝ) in |r - d|..r + d, 2 * π / d * r * s * (vv w r * rexp (-p * s ^ 2)) = …
    rw [intervalIntegral.integral_eq_sub_of_hasDerivAt (f:=fun s => -(π/(p*d)*r*vv w r)*exp (-p*s^2)) (fun s _ =>
      (((hasDerivAt_pow 2 s).const_mul (-p)).exp.const_mul _).congr_deriv (by simp; field_simp)) (Continuous.intervalIntegrable (by fun_prop) _ _)]
    --> ⊢ -(π / (p * d) * r * vv w r) * rexp (-p * (r + d) ^ 2) - -(π / (p * d) * r * vv w r) * rexp (-p * |r - d| ^ 2) = …
    rw [sq_abs, jf, jf, show -p*r^2+(2*p*d-mw w)*r = -p*(r-d)^2+ -mw w*r- -p*d^2 by ring, show -p*r^2+(-(2*p*d)-mw w)*r = -p*(r+d)^2+ -mw w*r- -p*d^2 by ring]
    --> ⊢ … - -(π / (p * d) * r * vv w r) * rexp (-p * (r - d) ^ 2) = π / (p * d) * rexp (-p * d ^ 2) * (r ^ w * rexp (-p * (r - d) ^ 2 + -mw w * r - -p * d ^ 2) - r ^ w * rexp (-p * (r + d) ^ 2 + -mw w * r - -p * d ^ 2))
    simp only [exp_sub, exp_add, vv]; field_simp; /-> ⊢ -rexp (-(p * (r + d) ^ 2)) - -rexp (-(p * (r - d) ^ 2)) = rexp (-(p * (r - d) ^ 2)) - rexp (-(p * (r + d) ^ 2)) -/ ring
  --> hr : ¬0 < r
  · rw [indicator_of_notMem (show r ∉ Ioi 0 from hr)]
    --> ⊢ ∫ (y : ℝ), {x | d < x.1 + x.2 ∧ x.1 < x.2 + d ∧ x.2 < x.1 + d}.indicator (fun x => 2 * π / d * x.1 * x.2 * (vv w x.1 * rexp (-p * x.2 ^ 2))) (r, y) = 0
    exact integral_eq_zero_of_ae (.of_forall fun s => indicator_of_notMem (by simp; grind) _)
lemma nsq (x y : Space) : ‖x-y‖^2 = (x 0-y 0)^2+(x 1-y 1)^2+(x 2-y 2)^2 := by
  simp [EuclideanSpace.norm_sq_eq, Fin.sum_univ_three]
lemma gs_mul (hp : 0<p) (hq : 0<q) (P Q x) : gs p P x*gs q Q x = gs (p*q/(p+q)) Q P*gs (p+q) (productCentre p P q Q) x := by
  simp only [gs, ← exp_add, nsq, productCentre]; congr 1; field_simp; ring
lemma gs_int (hp : 0<p) (c) : ∫ x, gs p c x = √(π/p)^3 := by
  simpa [hermiteGauss_zero, gs, norm_sub_rev c] using hermiteGauss_gaussian (l:=0) (P:=c) (C:=c) hp le_rfl
lemma gs_ov (hp : 0<p) (hq : 0<q) (P Q) : ∫ x, gs p P x*gs q Q x = gs (p*q/(p+q)) Q P*√(π/(p+q))^3 := by
  simp only [gs_mul hp hq, integral_const_mul, gs_int (add_pos hp hq)]
lemma gg (hp : 0<p) (hq : 0<q) {w} (hw : w≤2) (P Q) : (Integrable fun z : Space×Space => gs p P z.1*gs q Q z.2*vv w ‖z.1-z.2‖) ∧
    ∫ z : Space×Space, gs p P z.1*gs q Q z.2*vv w ‖z.1-z.2‖ = √(π/(p+q))^3*kn w (p*q/(p+q)) (‖P-Q‖^2) := by
  let F (z : Space×Space) := gs p P z.1*gs q (Q+z.2) z.1*vv w ‖z.2‖
  have m : Measurable F := by unfold F gs; /-> ⊢ Measurable fun z => rexp (-p * ‖z.1 - P‖ ^ 2) * rexp (-q * ‖z.1 - (Q + z.2)‖ ^ 2) * vv w ‖z.2‖ -/ fun_prop
  have sh : MeasurePreserving (fun z : Space×Space => (z.1,z.1-z.2)) (volume.prod volume) (volume.prod volume) :=
    (MeasurePreserving.id volume).skew_product (g:=fun x y => x-y) (by fun_prop) (.of_forall fun x => Measure.map_sub_left_eq_self volume _)
  have e (y) : ∫ x, F (x,y) = √(π/(p+q))^3*(vv w ‖y-0‖*gs (p*q/(p+q)) (P-Q) y) := by
    simp only [F, integral_mul_const, gs_ov hp hq]; simp only [gs, sub_zero, norm_sub_rev y, sub_sub]; /-> ⊢ rexp (-(p * q / (p + q)) * ‖P - (Q + y)‖ ^ 2) * √(π / (p + q)) ^ 3 * vv w ‖y‖ = √(π / (p + q)) ^ 3 * (vv w ‖y‖ * rexp (-(p * q / (p + q)) * ‖P - (Q + y)‖ ^ 2)) -/ ring
  have I : Integrable F (volume.prod volume) := by
    refine (integrable_prod_iff' m.aestronglyMeasurable).2 ⟨.of_forall fun y => ?_, ?_⟩
    --> y : Space  ⊢ Integrable (fun x => F (x, y)) volume
    · have := gs_t hp P; have := gs_t hq (Q+y); simp only [F]; /-> this✝ : Trial (gs p P);  this : Trial (gs q (Q + y))  ⊢ Integrable (fun x => gs p P x * gs q (Q + y) x * vv w ‖y‖) volume -/ fun_prop
    --> ⊢ Integrable (fun y => ∫ (x : Space), ‖F (x, y)‖ ∂volume) volume
    have n (z) : ‖F z‖ = F z := norm_of_nonneg (by unfold F gs vv; /-> z : Space × Space  ⊢ 0 ≤ rexp (-p * ‖z.1 - P‖ ^ 2) * rexp (-q * ‖z.1 - (Q + z.2)‖ ^ 2) * (‖z.2‖ ^ w * rexp (-mw w * ‖z.2‖) / ‖z.2‖) -/ positivity)
    simp only [n,e]; /-> ⊢ Integrable (fun y => √(π / (p + q)) ^ 3 * (vv w ‖y - 0‖ * gs (p * q / (p + q)) (P - Q) y)) volume -/ exact (vg_i (by positivity) _ _ _).const_mul _
  have E (z : Space×Space) : gs p P z.1*gs q Q z.2*vv w ‖z.1-z.2‖ = F (z.1,z.1-z.2) := by
    simp only [F,gs, show z.1-(Q+(z.1-z.2)) = z.2-Q by abel]
  simp only [E]
  --> ⊢ Integrable (fun z => F (z.1, z.1 - z.2)) volume ∧ ∫ (z : Space × Space), F (z.1, z.1 - z.2) = …
  refine ⟨sh.integrable_comp_of_integrable I, ?_⟩
  --> ⊢ ∫ (z : Space × Space), F (z.1, z.1 - z.2) = √(π / (p + q)) ^ 3 * kn w (p * q / (p + q)) (‖P - Q‖ ^ 2)
  rw [Measure.volume_eq_prod, ← integral_map sh.measurable.aemeasurable m.aestronglyMeasurable, sh.map_eq, integral_prod_symm _ I]
  --> ⊢ ∫ (y : Space) (x : Space), F (x, y) = √(π / (p + q)) ^ 3 * kn w (p * q / (p + q)) (‖P - Q‖ ^ 2)
  simp only [e]; /-> ⊢ ∫ (y : Space), √(π / (p + q)) ^ 3 * (vv w ‖y - 0‖ * gs (p * q / (p + q)) (P - Q) y) = … -/ rw [integral_const_mul, vg_e (by positivity) hw, sub_zero]

@[fun_prop] inductive GS : (Space → ℝ) → Prop
  | base {a} (h : 0<a) (c k) : GS fun x => k*gs a c x
  | add {f g} : GS f → GS g → GS fun x => f x+g x
attribute [fun_prop] GS.add
variable {f g h k : Space → ℝ}
@[fun_prop] lemma GS.cm (hf : GS f) (c : ℝ) : GS fun x => c*f x := by
  induction hf with
  --> h : 0 < a✝;  c✝ : Space  ⊢ GS fun x => c * (fun x => k✝ * gs a✝ c✝ x) x
  | base h => simp only [← mul_assoc]; /-> ⊢ GS fun x => c * k✝ * gs a✝ c✝ x -/ exact .base h _ _
  --> a✝¹ : GS f✝;  a✝ : GS g✝;  a : GS fun x => c * f✝ x;  b : GS fun x => c * g✝ x
  --> ⊢ GS fun x => c * (fun x => f✝ x + g✝ x) x
  | add _ _ a b => simp only [mul_add]; /-> ⊢ GS fun x => c * f✝ x + c * g✝ x -/ exact a.add b
@[fun_prop] lemma GS.sub (hf : GS f) (hg : GS g) : GS fun x => f x-g x := by simpa [sub_eq_add_neg] using hf.add (hg.cm (-1))
@[fun_prop] lemma GS.sum {ι} (s : Finset ι) {f : ι → Space → ℝ} (h : ∀ i, GS (f i)) : GS fun x => ∑ i ∈ s, f i x := by
  classical
  induction s using Finset.induction with
  --> ⊢ GS fun x => ∑ i ∈ ∅, f i x
  | empty => simpa using GS.base one_pos 0 0
  --> a : ι;  n : a ∉ s;  ih : GS fun x => ∑ i ∈ s, f i x  ⊢ GS fun x => ∑ i ∈ insert a s, f i x
  | insert a s n ih => simp only [Finset.sum_insert n]; /-> ⊢ GS fun x => f a x + ∑ i ∈ s, f i x -/ exact (h a).add ih
lemma GS.mul (hf : GS f) (hg : GS g) : GS fun x => f x*g x := by
  induction hf with
  --> a✝¹ : GS f✝;  a✝ : GS g✝;  a : GS fun x => f✝ x * g x;  b : GS fun x => g✝ x * g x
  --> ⊢ GS fun x => (fun x => f✝ x + g✝ x) x * g x
  | add _ _ a b => simp only [add_mul]; /-> ⊢ GS fun x => f✝ x * g x + g✝ x * g x -/ exact a.add b
  --> a✝ : ℝ;  h : 0 < a✝;  c✝ : Space;  k✝ : ℝ  ⊢ GS fun x => (fun x => k✝ * gs a✝ c✝ x) x * g x
  | base h => induction hg with
    --> h : 0 < a✝²;  a✝¹ : GS f✝;  a✝ : GS g✝;  a : GS fun x => (fun x => k✝ * gs a✝² c✝ x) x * f✝ x
    --> b : GS fun x => (fun x => k✝ * gs a✝² c✝ x) x * g✝ x
    --> ⊢ GS fun x => (fun x => k✝ * gs a✝² c✝ x) x * (fun x => f✝ x + g✝ x) x
    | add _ _ a b => simp only [mul_add]; /-> ⊢ GS fun x => k✝ * gs a✝² c✝ x * f✝ x + k✝ * gs a✝² c✝ x * g✝ x -/ exact a.add b
    --> h : 0 < a✝¹;  h' : 0 < a✝
    --> ⊢ GS fun x => (fun x => k✝¹ * gs a✝¹ c✝¹ x) x * (fun x => k✝ * gs a✝ c✝ x) x
    | base h' => simp only [mul_mul_mul_comm _ (gs _ _ _) _ (gs _ _ _), gs_mul h h']; /-> ⊢ GS fun x => k✝¹ * k✝ * (gs (a✝¹ * a✝ / (a✝¹ + a✝)) c✝ c✝¹ * gs (a✝¹ + a✝) (productCentre a✝¹ c✝¹ a✝ c✝) x) -/ exact (GS.base (add_pos h h') _ _).cm _
lemma GS.trial (hf : GS f) : Trial f := by
  induction hf with
  --> a✝¹ : GS f✝;  a✝ : GS g✝;  a_ih✝¹ : Trial f✝;  a_ih✝ : Trial g✝  ⊢ Trial fun x => f✝ x + g✝ x
  | add => fun_prop
  --> a✝ : ℝ;  h : 0 < a✝;  c : Space;  k✝ : ℝ  ⊢ Trial fun x => k✝ * gs a✝ c x
  | base h c => have := gs_t h c; /-> this : Trial (gs a✝ c) -/ fun_prop
lemma GS.rapid (hf : GS f) : Rapid f := hf.trial.rapid
lemma GS.i1 (hf : GS f) (w R) : Integrable fun x => vv w ‖x-R‖*f x := by
  induction hf with
  --> a✝¹ : GS f✝;  a✝ : GS g✝;  a : Integrable (fun x => vv w ‖x - R‖ * f✝ x) volume
  --> b : Integrable (fun x => vv w ‖x - R‖ * g✝ x) volume
  --> ⊢ Integrable (fun x => vv w ‖x - R‖ * (fun x => f✝ x + g✝ x) x) volume
  | add _ _ a b => simp only [mul_add]; /-> ⊢ Integrable (fun x => vv w ‖x - R‖ * f✝ x + vv w ‖x - R‖ * g✝ x) volume -/ exact a.add b
  --> a✝ : ℝ;  h : 0 < a✝;  c : Space;  k : ℝ
  --> ⊢ Integrable (fun x => vv w ‖x - R‖ * (fun x => k * gs a✝ c x) x) volume
  | base h c k => simp only [mul_left_comm _ k]; /-> ⊢ Integrable (fun x => k * (vv w ‖x - R‖ * gs a✝ c x)) volume -/ exact (vg_i h _ _ _).const_mul _
lemma GS.i2 (hf : GS f) (hg : GS g) {w} (hw : w≤2) : Integrable fun z : Space×Space => f z.1*g z.2*vv w ‖z.1-z.2‖ := by
  induction hf with
  --> a✝¹ : GS f✝;  a✝ : GS g✝;  a : Integrable (fun z => f✝ z.1 * g z.2 * vv w ‖z.1 - z.2‖) volume
  --> b : Integrable (fun z => g✝ z.1 * g z.2 * vv w ‖z.1 - z.2‖) volume
  --> ⊢ Integrable (fun z => (fun x => f✝ x + g✝ x) z.1 * g z.2 * vv w ‖z.1 - z.2‖) volume
  | add _ _ a b => simp only [add_mul]; /-> ⊢ Integrable (fun z => f✝ z.1 * g z.2 * vv w ‖z.1 - z.2‖ + g✝ z.1 * g z.2 * vv w ‖z.1 - z.2‖) volume -/ exact a.add b
  --> a✝ : ℝ;  h : 0 < a✝;  c : Space;  k : ℝ
  --> ⊢ Integrable (fun z => (fun x => k * gs a✝ c x) z.1 * g z.2 * vv w ‖z.1 - z.2‖) volume
  | base h c k => induction hg with
    --> h : 0 < a✝²;  a✝¹ : GS f✝;  a✝ : GS g✝
    --> a : Integrable (fun z => (fun x => k * gs a✝² c x) z.1 * f✝ z.2 * vv w ‖z.1 - z.2‖) volume
    --> b : Integrable (fun z => (fun x => k * gs a✝² c x) z.1 * g✝ z.2 * vv w ‖z.1 - z.2‖) volume
    --> ⊢ Integrable (fun z => (fun x => k * gs a✝² c x) z.1 * (fun x => f✝ x + g✝ x) z.2 * vv w ‖z.1 - z.2‖) volume
    | add _ _ a b => simp only [mul_add, add_mul]; /-> ⊢ Integrable (fun z => k * gs a✝² c z.1 * f✝ z.2 * vv w ‖z.1 - z.2‖ + k * gs a✝² c z.1 * g✝ z.2 * vv w ‖z.1 - z.2‖) volume -/ exact a.add b
    --> h : 0 < a✝¹;  h' : 0 < a✝;  d : Space;  l : ℝ
    --> ⊢ Integrable (fun z => (fun x => k * gs a✝¹ c x) z.1 * (fun x => l * gs a✝ d x) z.2 * vv w ‖z.1 - z.2‖) volume
    | base h' d l => exact ((gg h h' hw c d).1.const_mul (k*l)).congr (.of_forall fun z => by ring)
def cen (i : ℕ) : Space := !₂[ec i 0, ec i 1, ec i 2]
def nuc (i : ℕ) : Space := !₂[nr i 0, nr i 1, nr i 2]
def pr (i : ℕ) := gs (ea i) (cen i)
lemma ea_p (i) : 0<ea i := by unfold ea; /-> ⊢ 0 < max (dea i) (1 / 128) -/ positivity
@[fun_prop] lemma pr_g (i) : GS (pr i) := by simpa [pr] using GS.base (ea_p i) (cen i) 1
@[fun_prop] lemma pr_t (i) : Trial (pr i) := (pr_g i).trial
lemma dd_e (i j) : ‖cen i-cen j‖^2 = dd i j := by simp [nsq, cen, dd, Finset.sum_range_succ]
lemma pf_e (i j) : gs (ea i*ea j/(ea i+ea j)) (cen j) (cen i) = pf i j := by rw [gs, dd_e]; /-> ⊢ rexp (-(ea i * ea j / (ea i + ea j)) * dd i j) = pf i j -/ rfl
lemma ov_e (i j) : ∫ x, pr i x*pr j x = ov i j := by rw [pr,pr,gs_ov (ea_p i) (ea_p j), pf_e]; /-> ⊢ pf i j * √(π / (ea i + ea j)) ^ 3 = ov i j -/ rfl
lemma pn_e {w} (hw : w≤2) (a i j) : ∫ x, vv w ‖x-nuc a‖*(pr i x*pr j x) = pn w a i j := by
  simp only [pr, gs_mul (ea_p i) (ea_p j), pf_e, mul_left_comm _ (pf i j), integral_const_mul, vg_e (add_pos (ea_p i) (ea_p j)) hw]
  --> ⊢ pf i j * kn w (ea i + ea j) (‖productCentre (ea i) (cen i) (ea j) (cen j) - nuc a‖ ^ 2) = pn w a i j
  simp [pn, nsq, productCentre, cen, nuc, pc, Finset.sum_range_succ]
def II (w : ℕ) (f g h k : Space → ℝ) := ∫ z : Space×Space, f z.1*g z.1*(h z.2*k z.2)*vv w ‖z.1-z.2‖
lemma ee_e {w} (hw : w≤2) (i j k l) : II w (pr i) (pr j) (pr k) (pr l) = ee w i j k l := by
  have a := add_pos (ea_p i) (ea_p j); have b := add_pos (ea_p k) (ea_p l)
  --> a : 0 < ea i + ea j;  b : 0 < ea k + ea l
  simp only [II, pr, gs_mul (ea_p _) (ea_p _), pf_e, mul_mul_mul_comm (pf i j), mul_assoc (pf i j*pf k l), integral_const_mul, (gg a b hw _ _).2, ee]
  congr 3
  --> ⊢ ‖productCentre (ea i) (cen i) (ea j) (cen j) - productCentre (ea k) (cen k) (ea l) (cen l)‖ ^ 2 = (∑ t ∈ Finset.range 3, ((ea k + ea l) * pc i j t - (ea i + ea j) * pc k l t) ^ 2) / ((ea i + ea j) * (ea k + ea l)) ^ 2
  simp [nsq, productCentre, cen, pc, Finset.sum_range_succ]; field_simp
def TT (f g : Space → ℝ) := form₁ (fun _ => 0) f g
lemma kin_e (i j) : TT (pr i) (pr j) = kin i j := by
  have a := ea_p i; have b := ea_p j
  --> a : 0 < ea i;  b : 0 < ea j
  have e (i) : pr i = gto (ea i) (cen i) 0 := by ext x; /-> x : Space  ⊢ pr i x = gto (ea i) (cen i) 0 x -/ simp [pr,gs,gto]
  have s (A C) : qm_slopes (ea i) A 0 (ea j) C 0 = qm_overlap (ea i) A 0 (ea j) C 0*(2*rd i j*(1-2*rd i j*(A-C)^2)) := by
    simp [qm_slopes, qm_overlap, qm_product, qm_expansion, rd]; field_simp; /-> ⊢ 2 * ea i * ea j * (A - C) * (C - A) + (ea i + ea j) = ea i + ea j - 2 * ea i * ea j * (A - C) ^ 2 -/ ring
  rw [TT, form₁_eq (by fun_prop) (pr_t i) (pr_t j), kin, ← ov_e, ← dd_e, nsq]
  --> ⊢ ∑ k, (∫ (x : Space), pd (QM.unit k) (pr i) x * pd (QM.unit k) (pr j) x) / 2 + ∫ (x : Space), 0 * (pr i x * pr j x) = (∫ (x : Space), pr i x * pr j x) * rd i j * (3 - 2 * rd i j * (((cen i).ofLp 0 - (cen j).ofLp 0) ^ 2 + ((cen i).ofLp 1 - (cen j).ofLp 1) ^ 2 + ((cen i).ofLp 2 - (cen j).ofLp 2) ^ 2))
  simp only [e, gto_slopes (add_pos a b), gto_overlap (add_pos a b)]
  --> ⊢ ∑ x, (∏ x_1, if x_1 = x then qm_slopes (ea i) ((cen i).ofLp x_1) (0 x_1) (ea j) ((cen j).ofLp x_1) (0 x_1) else qm_overlap (ea i) ((cen i).ofLp x_1) (0 x_1) (ea j) ((cen j).ofLp x_1) (0 x_1)) / 2 + ∫ (x : Space), 0 * (gto (ea i) (cen i) 0 x * gto (ea j) (cen j) 0 x) = (∏ x, qm_overlap (ea i) ((cen i).ofLp x) (0 x) (ea j) ((cen j).ofLp x) (0 x)) * rd i j * …
  simp [Fin.sum_univ_three, Fin.prod_univ_three, s]; ring
lemma II_12 (w f g h k) : II w f g h k = II w g f h k := by simp only [II, mul_comm (f _)]
lemma II_34 (w f g h k) : II w f g h k = II w f g k h := by simp only [II, mul_comm (h _)]
lemma II_sw (w f g h k) : II w f g h k = II w h k f g := by
  unfold II; rw [Measure.volume_eq_prod, ← integral_prod_swap]; congr 1; ext z; simp only [Prod.swap, norm_sub_rev z.1]; /-> z : Space × Space  ⊢ f z.2 * g z.2 * (h z.1 * k z.1) * vv w ‖z.2 - z.1‖ = h z.1 * k z.1 * (f z.2 * g z.2) * vv w ‖z.2 - z.1‖ -/ ring
lemma II_s1 {w} (hw : w≤2) (s : Finset ℕ) (c : ℕ → ℝ) {F : ℕ → Space → ℝ} (hF : ∀ i, GS (F i)) (hg : GS g) (hh : GS h) (hk : GS k) :
    II w (fun x => ∑ i ∈ s, c i*F i x) g h k = ∑ i ∈ s, c i*II w (F i) g h k := by
  simp only [II, ← integral_const_mul]
  --> ⊢ ∫ (z : Space × Space), (∑ i ∈ s, c i * F i z.1) * g z.1 * (h z.2 * k z.2) * vv w ‖z.1 - z.2‖ = ∑ i ∈ s, ∫ (a : Space × Space), c i * (F i a.1 * g a.1 * (h a.2 * k a.2) * vv w ‖a.1 - a.2‖)
  rw [← integral_finsetSum _ fun i _ => (((hF i).mul hg).i2 (hh.mul hk) hw).const_mul _]
  --> ⊢ … = ∫ (a : Space × Space), ∑ i ∈ s, …
  simp only [Finset.sum_mul, mul_assoc]
lemma II_s3 {w} (hw : w≤2) (s : Finset ℕ) (c : ℕ → ℝ) {F : ℕ → Space → ℝ} (hF : ∀ i, GS (F i)) (hg : GS g) (hh : GS h) (hk : GS k) :
    II w h k (fun x => ∑ i ∈ s, c i*F i x) g = ∑ i ∈ s, c i*II w h k (F i) g := by
  simp only [II_sw w h k, II_s1 hw s c hF hg hh hk]
lemma II_s4 {w} (hw : w≤2) (s : Finset ℕ) (c : ℕ → ℝ) {F : ℕ → Space → ℝ} (hF : ∀ i, GS (F i)) (hg : GS g) (hh : GS h) (hk : GS k) :
    II w h k g (fun x => ∑ i ∈ s, c i*F i x) = ∑ i ∈ s, c i*II w h k g (F i) := by
  simp only [II_34 w h k g, II_s3 hw s c hF hg hh hk]
lemma II_s2 {w} (hw : w≤2) (s : Finset ℕ) (c : ℕ → ℝ) {F : ℕ → Space → ℝ} (hF : ∀ i, GS (F i)) (hg : GS g) (hh : GS h) (hk : GS k) :
    II w g (fun x => ∑ i ∈ s, c i*F i x) h k = ∑ i ∈ s, c i*II w g (F i) h k := by
  simp only [II_12 w g, II_s1 hw s c hF hg hh hk]
lemma v0 (r) : vv 0 r = exp (-0.31*r)/r := by simp [vv,mw,mu]
lemma v0_le (x : Space) : vv 0 ‖x‖ ≤ 1/‖x‖ := by
  rw [v0]; gcongr; /-> ⊢ rexp (-0.31 * ‖x‖) ≤ 1 -/ exact exp_le_one_iff.2 (by linarith [norm_nonneg x])
lemma v02 {r : ℝ} (h : r≠0) : vv 0 r*vv 2 r = 1 := by simp [vv,mw,exp_neg]; /-> ⊢ (rexp (mu * r))⁻¹ / r * (r ^ 2 * rexp (mu * r) / r) = 1 -/ field_simp
lemma v0_w : Weight fun x : Space => vv 0 ‖x‖ :=
  HermiteGaussian.weight_coulomb.mono (Measurable.aestronglyMeasurable (by fun_prop)) fun x => by rw [abs_of_nonneg (vv_n _ _)]; /-> ⊢ vv 0 ‖x‖ ≤ 1 / ‖x‖ -/ exact v0_le x
def Yn (a : ℕ) (x : Space) := vv 0 ‖x-nuc a‖
@[fun_prop] lemma Yn_w (a) : Weight (Yn a) := v0_w.comp (A:=fun x => x-nuc a) (by fun_prop)
def UU (x : Space) := -∑ a ∈ Finset.range 4, nz a*Yn a x
@[fun_prop] lemma UU_w : Weight UU := by unfold UU; /-> ⊢ Weight fun x => -∑ a ∈ Finset.range 4, nz a * Yn a x -/ fun_prop
lemma form_UU (hf : Trial f) (hg : Trial g) : form₁ UU f g = TT f g-∑ a ∈ Finset.range 4, nz a*∫ x, Yn a x*(f x*g x) := by
  rw [TT, form₁_eq UU_w hf hg, form₁_eq (by fun_prop) hf hg]
  --> ⊢ ∑ k, (∫ (x : Space), pd (QM.unit k) f x * pd (QM.unit k) g x) / 2 + ∫ (x : Space), UU x * (f x * g x) = (∑ k, (∫ (x : Space), pd (QM.unit k) f x * pd (QM.unit k) g x) / 2 + ∫ (x : Space), 0 * (f x * g x)) - …
  simp (disch:=fun_prop) [UU, Finset.sum_mul, integral_neg, mul_assoc, integral_finsetSum, integral_const_mul, sub_eq_add_neg]
end B
end
end

-- Module Orb
def Orb.Facts : Prop :=
  (∀ «z» : ℕ, «z» < (2 : ℕ) → (∀ «p» : ℕ, «p» < (Numerics.«nO» «z») → (((Numerics.«sy» «z» «p») < (4 : ℕ)) ∧ (((Numerics.«lc» «z» «p») < (Numerics.«sz» «z» (Numerics.«sy» «z» «p»))) ∧ (((Numerics.«gi» «z» (Numerics.«sy» «z» «p») (Numerics.«lc» «z» «p»)) = «p») ∧ … (the rest restates the numerics in Lean)
section
noncomputable section
namespace B
open QM Numerics Finset
def RF (g : ℕ) (x : Space) : Space := !₂[ch g 1*x 0, ch g 2*x 1, x 2]
lemma ch_sq (g h) : ch g h^2=1 := by unfold ch; split_ifs <;> norm_num
lemma RF_RF (g x) : RF g (RF g x) = x := by
  ext k; /-> k : Fin 3  ⊢ (RF g (RF g x)).ofLp k = x.ofLp k -/ fin_cases k <;> simp [RF, ← mul_assoc, ← sq, ch_sq]
lemma RF_n (g x y) : ‖RF g x-RF g y‖ = ‖x-y‖ := by
  rw [← sq_eq_sq₀ (norm_nonneg _) (norm_nonneg _), nsq, nsq]; /-> ⊢ ((RF g x).ofLp 0 - (RF g y).ofLp 0) ^ 2 + ((RF g x).ofLp 1 - (RF g y).ofLp 1) ^ 2 + ((RF g x).ofLp 2 - (RF g y).ofLp 2) ^ 2 = (x.ofLp 0 - y.ofLp 0) ^ 2 + (x.ofLp 1 - y.ofLp 1) ^ 2 + (x.ofLp 2 - y.ofLp 2) ^ 2 -/ simp [RF, ← mul_sub, mul_pow, ch_sq]
def RE (g : ℕ) : Space ≃ₗᵢ[ℝ] Space where
  toFun := RF g
  invFun := RF g
  left_inv := RF_RF g
  right_inv := RF_RF g
  map_add' x y := by ext k; /-> k : Fin 3  ⊢ (RF g (x + y)).ofLp k = (RF g x + RF g y).ofLp k -/ fin_cases k <;> simp [RF, mul_add]
  map_smul' c x := by ext k; /-> k : Fin 3  ⊢ (RF g (c • x)).ofLp k = ((RingHom.id ℝ) c • RF g x).ofLp k -/ fin_cases k <;> simp [RF, mul_left_comm]
  norm_map' x := by have e : RF g 0 = 0 := by ext k; /-> k : Fin 3  ⊢ (RF g 0).ofLp k = WithLp.ofLp 0 k -/ fin_cases k <;> simp [RF]
                    --> ⊢ ‖{ toFun := RF g, map_add' := ⋯, map_smul' := ⋯, invFun := RF g, left_inv := ⋯, right_inv := ⋯ } x‖ = ‖x‖
                    simpa [e] using RF_n g x 0
lemma int_RF (g) (f : Space → ℝ) : ∫ x, f (RF g x) = ∫ x, f x := integral_comp (RE g) f
lemma II_RF (t w f g h k) : II w (fun x => f (RF t x)) (fun x => g (RF t x)) (fun x => h (RF t x)) (fun x => k (RF t x)) = II w f g h k := by
  have e := (RE t).toHomeomorph.measurableEmbedding
  --> e : MeasurableEmbedding ⇑(RE t).toHomeomorph
  refine Eq.trans ?_ (((RE t).measurePreserving.prod (RE t).measurePreserving).integral_comp (e.prodMap e) _)
  --> ⊢ … = ∫ (x : Space × Space), f (Prod.map (⇑(RE t)) (⇑(RE t)) x).1 * g (Prod.map (⇑(RE t)) (⇑(RE t)) x).1 * (h (Prod.map (⇑(RE t)) (⇑(RE t)) x).2 * k (Prod.map (⇑(RE t)) (⇑(RE t)) x).2) * vv w ‖(Prod.map (⇑(RE t)) (⇑(RE t)) x).1 - (Prod.map (⇑(RE t)) (⇑(RE t)) x).2‖ ∂volume.prod volume
  refine integral_congr_ae (.of_forall fun z => ?_)
  --> z : Space × Space
  --> ⊢ (fun z => (fun x => f (RF t x)) z.1 * (fun x => g (RF t x)) z.1 * ((fun x => h (RF t x)) z.2 * (fun x => k (RF t x)) z.2) * vv w ‖z.1 - z.2‖) z = (fun x => …) z
  dsimp only; rw [← RF_n t]; /-> ⊢ f (RF t z.1) * g (RF t z.1) * (h (RF t z.2) * k (RF t z.2)) * vv w ‖RF t z.1 - RF t z.2‖ = f (Prod.map (⇑(RE t)) (⇑(RE t)) z).1 * g (Prod.map (⇑(RE t)) (⇑(RE t)) z).1 * (h (Prod.map (⇑(RE t)) (⇑(RE t)) z).2 * k (Prod.map (⇑(RE t)) (⇑(RE t)) z).2) * vv w ‖(Prod.map (⇑(RE t)) (⇑(RE t)) z).1 - (Prod.map (⇑(RE t)) (⇑(RE t)) z).2‖ -/ rfl
lemma II_cm (w) (a b c d : ℝ) (f g h k : Space → ℝ) : II w (fun x => a*f x) (fun x => b*g x) (fun x => c*h x) (fun x => d*k x) = a*b*c*d*II w f g h k := by
  simp only [II, ← integral_const_mul]; congr 1; ext z; /-> z : Space × Space  ⊢ a * f z.1 * (b * g z.1) * (c * h z.2 * (d * k z.2)) * vv w ‖z.1 - z.2‖ = a * b * c * d * (f z.1 * g z.1 * (h z.2 * k z.2) * vv w ‖z.1 - z.2‖) -/ ring
def Sy (s : ℕ) (f : Space → ℝ) := ∀ g<4, ∀ x, f (RF g x) = ch s g*f x
lemma ch_x {s t g} (a : s<4) (b : t<4) (c : g<4) : ch s g*ch t g = ch (xr s t) g := by
  interval_cases s <;> interval_cases t <;> interval_cases g <;> norm_num [ch,xr]
lemma ch_ne {s t} (a : s<4) (b : t<4) (c : s≠t) : ∃ g<4, ch s g*ch t g = -1 := by
  have : ch s 1*ch t 1 = -1 ∨ ch s 2*ch t 2 = -1 := by
    interval_cases s <;> interval_cases t <;> first | omega | norm_num [ch]
  rcases this with h|h <;> exact ⟨_, by norm_num, h⟩
lemma s2_lt (z a b) : s2 z a b<4 := by unfold s2 xr; /-> ⊢ (sy z a + sy z b) % 2 + 2 * ((sy z a / 2 + sy z b / 2) % 2) < 4 -/ omega
lemma s2_c (z a b) : s2 z a b = s2 z b a := by simp only [s2,xr,add_comm]
def po (z c : ℕ) := pr (off z+c)
def chi (z a : ℕ) (x : Space) := ∑ g ∈ range 4, ch (sy z a) g*po z (pm z g (ob z a)) x
def phi (z p : ℕ) (x : Space) := ∑ k ∈ range (sz z (sy z p)), Uo z (sy z p) (lc z p) k*chi z (gi z (sy z p) k) x
@[fun_prop] lemma po_g (z c) : GS (po z c) := pr_g _
@[fun_prop] lemma chi_g (z c) : GS (chi z c) := by unfold chi; /-> ⊢ GS fun x => ∑ g ∈ range 4, ch (sy z c) g * po z (pm z g (ob z c)) x -/ fun_prop
@[fun_prop] lemma phi_g (z c) : GS (phi z c) := by unfold phi; /-> ⊢ GS fun x => ∑ k ∈ range (sz z (sy z c)), Uo z (sy z c) (lc z c) k * chi z (gi z (sy z c) k) x -/ fun_prop
@[fun_prop] lemma phi_t (z c) : Trial (phi z c) := (phi_g z c).trial
lemma mm {α} (F : ℕ → ℕ → α) (a b) (h : F b a = F a b) : F (max a b) (min a b) = F a b := by
  rcases le_total a b with l|l <;> simp [l,h]
variable (H : Orb.Facts) {z w a b c d g : ℕ} (hz : z<2)
include H hz
lemma po_R (hg : g<4) (hc : c< nO z) : po z (pm z g c) = fun x => po z c (RF g x) := by
  obtain ⟨-,e,f⟩ := H.2.2.1 z hz g hg c hc
  --> e : ea (off z + pm z g c) = ea (off z + c)
  --> f : ∀ k < 3, ec (off z + pm z g c) k = ch g ((k + 1) % 3) * ec (off z + c) k
  have : cen (off z+pm z g c) = RF g (cen (off z+c)) := by simp [cen, RF, f, show ch g 0=1 by simp [ch]]
  ext x; simp only [po,pr,gs,e,this]; /-> x : Space  ⊢ Real.exp (-ea (off z + c) * ‖x - RF g (cen (off z + c))‖ ^ 2) = Real.exp (-ea (off z + c) * ‖RF g x - cen (off z + c)‖ ^ 2) -/ rw [← RF_n g, RF_RF]
lemma chi_S (ha : a< nO z) : Sy (sy z a) (chi z a) := by
  obtain ⟨s,-,-,o⟩ := H.1 z hz a ha
  --> s : sy z a < 4;  o : ob z a < nO z
  intro g hg x
  --> g : ℕ;  hg : g < 4;  x : Space  ⊢ chi z a (RF g x) = ch (sy z a) g * chi z a x
  simp (disch:=omega) only [chi, sum_range_succ, sum_range_zero, po_R H hz]
  --> ⊢ 0 + ch (sy z a) 0 * po z (ob z a) (RF 0 (RF g x)) + ch (sy z a) 1 * po z (ob z a) (RF 1 (RF g x)) + ch (sy z a) 2 * po z (ob z a) (RF 2 (RF g x)) + ch (sy z a) 3 * po z (ob z a) (RF 3 (RF g x)) = ch (sy z a) g * (0 + ch (sy z a) 0 * po z (ob z a) (RF 0 x) + ch (sy z a) 1 * po z (ob z a) (RF 1 x) + ch (sy z a) 2 * po z (ob z a) (RF 2 x) + ch (sy z a) 3 * po z (ob z a) (RF 3 x))
  generalize sy z a = t at *
  --> t : ℕ;  s : t < 4
  --> ⊢ 0 + ch t 0 * po z (ob z a) (RF 0 (RF g x)) + ch t 1 * po z (ob z a) (RF 1 (RF g x)) + ch t 2 * po z (ob z a) (RF 2 (RF g x)) + ch t 3 * po z (ob z a) (RF 3 (RF g x)) = ch t g * (0 + ch t 0 * po z (ob z a) (RF 0 x) + ch t 1 * po z (ob z a) (RF 1 x) + ch t 2 * po z (ob z a) (RF 2 x) + ch t 3 * po z (ob z a) (RF 3 x))
  interval_cases t <;> interval_cases g <;> simp [RF,ch] <;> ring
lemma phi_S (ha : a< nO z) : Sy (sy z a) (phi z a) := by
  intro g hg x; simp only [phi, mul_sum]; refine sum_congr rfl fun k hk => ?_
  --> g : ℕ;  hg : g < 4;  x : Space;  k : ℕ;  hk : k ∈ range (sz z (sy z a))
  --> ⊢ Uo z (sy z a) (lc z a) k * chi z (gi z (sy z a) k) (RF g x) = ch (sy z a) g * (Uo z (sy z a) (lc z a) k * chi z (gi z (sy z a) k) x)
  obtain ⟨l,e,-⟩ := H.2.1 z hz _ (H.1 z hz a ha).1 k (mem_range.1 hk)
  --> l : gi z (sy z a) k < nO z;  e : sy z (gi z (sy z a) k) = sy z a
  rw [chi_S H hz l g hg, e]; /-> ⊢ Uo z (sy z a) (lc z a) k * (ch (sy z a) g * chi z (gi z (sy z a) k) x) = … -/ ring
lemma phi_O : Orbitals (nO z) (phi z) := by
  refine ⟨fun _ _ => phi_t _ _, fun a ha b hb => ?_⟩
  --> a : ℕ;  ha : a < nO z;  b : ℕ;  hb : b < nO z
  --> ⊢ ∫ (y : Space), phi z a y * phi z b y = if a = b then 1 else 0
  obtain ⟨a1,a2,a3,-⟩ := H.1 z hz a ha
  --> a1 : sy z a < 4;  a2 : lc z a < sz z (sy z a);  a3 : gi z (sy z a) (lc z a) = a
  obtain ⟨b1,b2,b3,-⟩ := H.1 z hz b hb
  --> b1 : sy z b < 4;  b2 : lc z b < sz z (sy z b);  b3 : gi z (sy z b) (lc z b) = b
  by_cases e : sy z b = sy z a
  --> e : sy z b = sy z a
  · have G := H.2.1 z hz _ a1
    --> G : ∀ k < sz z (sy z a), gi z (sy z a) k < nO z ∧ sy z (gi z (sy z a) k) = sy z a ∧ 0 < Wo z (sy z a) k k
    have := (orbitals_of_gramSchmidt (M:=sz z (sy z a)) (n:=sz z (sy z a)) (b:=fun k => chi z (gi z (sy z a) k)) (U:=Uo z (sy z a)) (fun _ _ => (chi_g _ _).trial) (So z (sy z a)) (Co z (sy z a)) (Wo z (sy z a))
      (fun p hp q hq => by
        --> p : ℕ;  hp : p < sz z (sy z a);  q : ℕ;  hq : q < sz z (sy z a)
        --> ⊢ ∫ (y : Space), chi z (gi z (sy z a) p) y * chi z (gi z (sy z a) q) y = So z (sy z a) p q
        simp only [chi,po]; rw [integral_sum_mul_sum _ _ _ _ (fun _ _ _ _ => by fun_prop)]
        --> ⊢ ∑ i ∈ range 4, ∑ j ∈ range 4, (ch (sy z (gi z (sy z a) p)) i * ∫ (x : Space), pr (off z + pm z i (ob z (gi z (sy z a) p))) x * pr (off z + pm z j (ob z (gi z (sy z a) q))) x) * ch (sy z (gi z (sy z a) q)) j = So z (sy z a) p q
        simp only [ov_e, (G p hp).2.1, (G q hq).2.1, So])
      (fun j _ i _ => by rw [Wo]; rfl) (fun i p => by rw [Uo]) (fun i h => (G i h).2.2)).overlap _ a2 _ (e ▸ b2)
    --> this : ∫ (y : Space), combine (sz z (sy z a)) (fun k => chi z (gi z (sy z a) k)) (Uo z (sy z a)) (lc z a) y * combine (sz z (sy z a)) (fun k => chi z (gi z (sy z a) k)) (Uo z (sy z a)) (lc z b) y = if lc z a = lc z b then 1 else 0
    simp only [phi,e]; /-> ⊢ ∫ (y : Space), (∑ k ∈ range (sz z (sy z a)), Uo z (sy z a) (lc z a) k * chi z (gi z (sy z a) k) y) * ∑ x ∈ range (sz z (sy z a)), Uo z (sy z a) (lc z b) x * chi z (gi z (sy z a) x) y = if a = b then 1 else 0 -/ exact this.trans (if_congr (by grind) rfl rfl)
  --> e : ¬sy z b = sy z a
  obtain ⟨g,hg,m⟩ := ch_ne b1 a1 e
  --> g : ℕ;  hg : g < 4;  m : ch (sy z b) g * ch (sy z a) g = -1
  have := int_RF g fun x => phi z a x*phi z b x
  --> this : ∫ (x : Space), phi z a (RF g x) * phi z b (RF g x) = ∫ (x : Space), phi z a x * phi z b x
  simp only [phi_S H hz ha g hg, phi_S H hz hb g hg, mul_mul_mul_comm (ch _ _) (phi _ _ _), mul_comm (ch (sy z a) g) (ch _ _), m, integral_const_mul] at this
  --> this : -1 * ∫ (a_1 : Space), phi z a a_1 * phi z b a_1 = ∫ (x : Space), phi z a x * phi z b x
  rw [if_neg (by grind)]; /-> ⊢ ∫ (y : Space), phi z a y * phi z b y = 0 -/ linarith
lemma phi_e (ha : a< nO z) : phi z a = fun x => ∑ c ∈ range (nO z), cf z a c*pr (off z+c) x := by
  ext x; simp only [phi,chi,cf,sum_mul,mul_sum]; rw [sum_comm (s:=range (nO z))]
  --> x : Space
  --> ⊢ ∑ k ∈ range (sz z (sy z a)), ∑ i ∈ range 4, Uo z (sy z a) (lc z a) k * (ch (sy z (gi z (sy z a) k)) i * po z (pm z i (ob z (gi z (sy z a) k))) x) = ∑ y ∈ range (sz z (sy z a)), ∑ x_1 ∈ range (nO z), ∑ i ∈ range 4, Uo z (sy z a) (lc z a) y * (ch (sy z a) i * dl (pm z i (ob z (gi z (sy z a) y))) x_1) * pr (off z + x_1) x
  refine sum_congr rfl fun k hk => ?_
  --> k : ℕ;  hk : k ∈ range (sz z (sy z a))
  --> ⊢ … = ∑ x_1 ∈ range (nO z), ∑ i ∈ range 4, Uo z (sy z a) (lc z a) k * (ch (sy z a) i * dl (pm z i (ob z (gi z (sy z a) k))) x_1) * pr (off z + x_1) x
  obtain ⟨l,e,-⟩ := H.2.1 z hz _ (H.1 z hz a ha).1 k (mem_range.1 hk)
  --> l : gi z (sy z a) k < nO z;  e : sy z (gi z (sy z a) k) = sy z a
  rw [sum_comm]; refine sum_congr rfl fun g hg => ?_
  --> g : ℕ;  hg : g ∈ range 4
  --> ⊢ Uo z (sy z a) (lc z a) k * (ch (sy z (gi z (sy z a) k)) g * po z (pm z g (ob z (gi z (sy z a) k))) x) = ∑ x_1 ∈ range (nO z), Uo z (sy z a) (lc z a) k * (ch (sy z a) g * dl (pm z g (ob z (gi z (sy z a) k))) x_1) * pr (off z + x_1) x
  simp [dl, e, (H.2.2.1 z hz g (mem_range.1 hg) _ (H.1 z hz _ l).2.2.2).1, po, mul_assoc]
omit H hz in
def Sp (z w : ℕ) (F : ℕ → ℕ → ℕ → ℕ → ℝ) (f h k : ℕ → Space → ℝ) := ∀ a< nO z, ∀ b< nO z, ∀ c< nO z, ∀ d< nO z, s2 z a b = s2 z c d → F a b c d = II w (f a) (f b) (h c) (k d)
lemma memo {F f h k} (S : Sp z w F f h k) (t) (ht : t=0 ∨ t=1 ∧ h=k) : Sp z w (fun a b c d =>
    let x := xi z a b; let s := s2 z (xa z x) (xb z x); let y := pl z t c d
    if y<onp z t s then F (xa z x) (xb z x) (pa z t s y) (pb z t s y) else 0) f h k := by
  intro a ha b hb c hc d hd e
  --> a : ℕ;  ha : a < nO z;  b : ℕ;  hb : b < nO z;  c : ℕ;  hc : c < nO z;  d : ℕ;  hd : d < nO z
  --> e : s2 z a b = s2 z c d  ⊢ … a b c d = II w (f a) (f b) (h c) (k d)
  obtain ⟨x1,x2,-⟩ := H.2.2.2.1 z hz a ha b hb
  --> x1 : xa z (xi z a b) = max a b;  x2 : xb z (xi z a b) = min a b
  obtain ⟨y0,y1,y2⟩ := H.2.2.2.2.1 z hz t (by omega) c hc d hd
  --> y0 : pl z t c d < onp z t (s2 z c d)
  --> y1 : pa z t (s2 z c d) (pl z t c d) = if t = 0 then c else max c d
  --> y2 : pb z t (s2 z c d) (pl z t c d) = if t = 0 then d else min c d
  have m (a b) := mm (s2 z) a b (s2_c _ _ _)
  --> m : ∀ (a b : ℕ), s2 z (max a b) (min a b) = s2 z a b
  simp only [x1,x2,m,e,y0,y1,y2,if_true]
  --> ⊢ F (max a b) (min a b) (if t = 0 then c else max c d) (if t = 0 then d else min c d) = II w (f a) (f b) (h c) (k d)
  rw [← mm (fun a b => II w (f a) (f b) (h c) (k d)) a b (II_12 ..)]
  --> ⊢ … = II w (f (max a b)) (f (min a b)) (h c) (k d)
  rcases ht with rfl|⟨rfl,rfl⟩
  --> y0 : pl z 0 c d < onp z 0 (s2 z c d)
  --> y1 : pa z 0 (s2 z c d) (pl z 0 c d) = if 0 = 0 then c else max c d
  --> y2 : pb z 0 (s2 z c d) (pl z 0 c d) = if 0 = 0 then d else min c d
  --> ⊢ F (max a b) (min a b) (if 0 = 0 then c else max c d) (if 0 = 0 then d else min c d) = …
  · exact S _ (by omega) _ (by omega) _ hc _ hd (by simp [m,e])
  --> y0 : pl z 1 c d < onp z 1 (s2 z c d)
  --> y1 : pa z 1 (s2 z c d) (pl z 1 c d) = if 1 = 0 then c else max c d
  --> y2 : pb z 1 (s2 z c d) (pl z 1 c d) = if 1 = 0 then d else min c d;  S : Sp z w F f h h
  --> ⊢ F (max a b) (min a b) (if 1 = 0 then c else max c d) (if 1 = 0 then d else min c d) = II w (f (max a b)) (f (min a b)) (h c) (h d)
  · exact (S (max a b) (by omega) (min a b) (by omega) (max c d) (by omega) (min c d) (by omega) (by simp [m,e])).trans (mm (fun c d => II w _ _ (h c) (h d)) c d (II_34 ..))
lemma Eg_e (hw : w≤2) (ha : a< nO z) (hb : b< nO z) (hc : c< nO z) (hd : d< nO z) : Eg z w a b c d = II w (po z a) (po z b) (po z c) (po z d) := by
  have A {a b c d} (ha : a< nO z) (hb : b< nO z) (hc : c< nO z) (hd : d< nO z) (l : ri z c d ≤ ri z a b) : Eh z w a b c d = II w (po z a) (po z b) (po z c) (po z d) := by
    obtain ⟨-,-,-,g,r1,r2,-⟩ := H.2.2.2.1 z hz a ha b hb
    --> g : org z a b < 4;  r1 : ora z (ri z a b) = max (pm z (org z a b) a) (pm z (org z a b) b)
    --> r2 : orb z (ri z a b) = min (pm z (org z a b) a) (pm z (org z a b) b)
    obtain ⟨x1,x2,s,-⟩ := H.2.2.2.1 z hz _ (H.2.2.1 z hz _ g c hc).1 _ (H.2.2.1 z hz _ g d hd).1
    --> x1 : xa z (xi z (pm z (org z a b) c) (pm z (org z a b) d)) = max (pm z (org z a b) c) (pm z (org z a b) d)
    --> x2 : xb z (xi z (pm z (org z a b) c) (pm z (org z a b) d)) = min (pm z (org z a b) c) (pm z (org z a b) d)
    --> s : ri z (pm z (org z a b) c) (pm z (org z a b) d) = ri z (pm z (org z a b) d) (pm z (org z a b) c)
    rw [Eh,Et,x1,x2,r1,r2, mm (ri z) _ _ s.symm, (H.2.2.2.1 z hz c hc d hd).2.2.2.2.2.2 _ g, if_pos l, ← ee_e hw]
    --> ⊢ II w (pr (off z + max (pm z (org z a b) a) (pm z (org z a b) b))) (pr (off z + min (pm z (org z a b) a) (pm z (org z a b) b))) (pr (off z + max (pm z (org z a b) c) (pm z (org z a b) d))) (pr (off z + min (pm z (org z a b) c) (pm z (org z a b) d))) = …
    refine (mm (fun c d => II w _ _ (po z c) (po z d)) (pm z (org z a b) c) (pm z (org z a b) d) (II_34 ..)).trans ((mm (fun c d => II w (po z c) (po z d) _ _) (pm z (org z a b) a) (pm z (org z a b) b) (II_12 ..)).trans ?_)
    --> ⊢ II w (po z (pm z (org z a b) a)) (po z (pm z (org z a b) b)) (po z (pm z (org z a b) c)) (po z (pm z (org z a b) d)) = …
    rw [po_R H hz g ha, po_R H hz g hb, po_R H hz g hc, po_R H hz g hd, II_RF]
  unfold Eg; split_ifs with h
  --> h : ri z c d ≤ ri z a b  ⊢ Eh z w a b c d = II w (po z a) (po z b) (po z c) (po z d)
  · exact A ha hb hc hd h
  --> h : ¬ri z c d ≤ ri z a b  ⊢ Eh z w c d a b = II w (po z a) (po z b) (po z c) (po z d)
  · rw [A hc hd ha hb (by omega), II_sw]
lemma ER_e (hw : w≤2) (ha : a< nO z) (hb : b< nO z) (hc : c< nO z) (hd : d< nO z) : ER z w a b c d = II w (phi z a) (phi z b) (phi z c) (phi z d) := by
  have s {a} (h) := (H.1 z hz a h).1
  --> s : ∀ {a : ℕ}, a < nO z → sy z a < 4
  have o {a} (h) := (H.1 z hz a h).2.2.2
  --> o : ∀ {a : ℕ}, a < nO z → ob z a < nO z
  have G {a k} (h : a< nO z) (hk : k ∈ range _) := H.2.1 z hz _ (s h) k (mem_range.1 hk)
  --> G : ∀ {a k : ℕ}, a < nO z → k ∈ range (sz z (sy z a)) → gi z (sy z a) k < nO z ∧ sy z (gi z (sy z a) k) = sy z a ∧ 0 < Wo z (sy z a) k k
  have S0 : Sp z w (A0 z w) (chi z) (chi z) (chi z) := by
    intro a ha b hb c hc d hd e
    --> ha✝ : a✝ < nO z;  hb✝ : b✝ < nO z;  hc✝ : c✝ < nO z;  hd✝ : d✝ < nO z;  e : s2 z a b = s2 z c d
    --> ⊢ A0 z w a b c d = II w (chi z a) (chi z b) (chi z c) (chi z d)
    have P {a g} (h : a< nO z) (hg : g ∈ range 4) := (H.2.2.1 z hz g (mem_range.1 hg) _ (o h)).1
    --> P : ∀ {a g : ℕ}, a < nO z → g ∈ range 4 → pm z g (ob z a) < nO z
    symm; trans ∑ g ∈ range 4, II w (po z (ob z a)) (chi z b) (chi z c) (chi z d)
    --> ⊢ … = ∑ g ∈ range 4, II w (po z (ob z a)) (chi z b) (chi z c) (chi z d)
    · refine (II_s1 hw _ _ (fun _ => po_g _ _) (chi_g ..) (chi_g ..) (chi_g ..)).trans (sum_congr rfl fun g hg => ?_)
      --> g : ℕ;  hg : g ∈ range 4
      --> ⊢ ch (sy z a) g * II w (po z (pm z g (ob z a))) (chi z b) (chi z c) (chi z d) = …
      rw [mem_range] at hg
      --> hg : g < 4
      rw [po_R H hz hg (o ha), ← II_RF g]
      --> ⊢ (ch (sy z a) g * II w (fun x => po z (ob z a) (RF g (RF g x))) (fun x => chi z b (RF g x)) (fun x => chi z c (RF g x)) fun x => chi z d (RF g x)) = …
      simp only [RF_RF, chi_S H hz hb g hg, chi_S H hz hc g hg, chi_S H hz hd g hg]
      --> ⊢ (ch (sy z a) g * II w (fun x => po z (ob z a) x) (fun x => ch (sy z b) g * chi z b x) (fun x => ch (sy z c) g * chi z c x) fun x => ch (sy z d) g * chi z d x) = …
      have := II_cm w 1; simp only [one_mul] at this; rw [this]
      --> this : ∀ (b c d : ℝ) (f g h k : Space → ℝ), (II w (fun x => f x) (fun x => b * g x) (fun x => c * h x) fun x => d * k x) = b * c * d * II w f g h k
      --> ⊢ ch (sy z a) g * (ch (sy z b) g * ch (sy z c) g * ch (sy z d) g * …) = II w (po z (ob z a)) (chi z b) (chi z c) (chi z d)
      simp only [← mul_assoc]; /-> ⊢ ch (sy z a) g * ch (sy z b) g * ch (sy z c) g * ch (sy z d) g * … = … -/ rw [ch_x (s ha) (s hb) hg, mul_assoc (ch _ _), ch_x (s hc) (s hd) hg, ← s2, ← s2, e, ← sq, ch_sq, one_mul]
    --> ⊢ ∑ g ∈ range 4, II w (po z (ob z a)) (chi z b) (chi z c) (chi z d) = A0 z w a b c d
    rw [sum_const, card_range, nsmul_eq_mul, A0]; congr 1
    --> ⊢ … = ∑ h ∈ range 4, ch (sy z b) h * ∑ k ∈ range 4, ch (sy z c) k * ∑ l ∈ range 4, ch (sy z d) l * Eg z w (ob z a) (pm z h (ob z b)) (pm z k (ob z c)) (pm z l (ob z d))
    refine (II_s2 hw _ _ (fun _ => po_g _ _) (po_g ..) (chi_g ..) (chi_g ..)).trans (sum_congr rfl fun g hg => congrArg _ ?_)
    --> g : ℕ;  hg : g ∈ range 4
    --> ⊢ II w (po z (ob z a)) (po z (pm z g (ob z b))) (chi z c) (chi z d) = ∑ k ∈ range 4, ch (sy z c) k * ∑ l ∈ range 4, ch (sy z d) l * Eg z w (ob z a) (pm z g (ob z b)) (pm z k (ob z c)) (pm z l (ob z d))
    refine (II_s3 hw _ _ (fun _ => po_g _ _) (chi_g ..) (po_g ..) (po_g ..)).trans (sum_congr rfl fun h hh => congrArg _ ?_)
    --> h : ℕ;  hh : h ∈ range 4
    --> ⊢ II w (po z (ob z a)) (po z (pm z g (ob z b))) (po z (pm z h (ob z c))) (chi z d) = ∑ l ∈ range 4, ch (sy z d) l * Eg z w (ob z a) (pm z g (ob z b)) (pm z h (ob z c)) (pm z l (ob z d))
    refine (II_s4 hw _ _ (fun _ => po_g _ _) (po_g ..) (po_g ..) (po_g ..)).trans (sum_congr rfl fun k hk => congrArg _ ?_)
    --> k : ℕ;  hk : k ∈ range 4
    --> ⊢ II w (po z (ob z a)) (po z (pm z g (ob z b))) (po z (pm z h (ob z c))) (po z (pm z k (ob z d))) = Eg z w (ob z a) (pm z g (ob z b)) (pm z h (ob z c)) (pm z k (ob z d))
    exact (Eg_e H hz hw (o ha) (P hb hg) (P hc hh) (P hd hk)).symm
  have st3 {F f} (hf : ∀ a, GS (f a)) (S : Sp z w F f (chi z) (chi z)) : Sp z w (fun a b c d => ∑ k ∈ range (sz z (sy z c)), Uo z (sy z c) (lc z c) k*F a b (gi z (sy z c) k) d) f (phi z) (chi z) := fun a ha b hb c hc d hd e =>
    (sum_congr rfl fun k hk => congrArg _ (S a ha b hb _ (G hc hk).1 d hd (by rw [e,s2,s2,(G hc hk).2.1]))).trans (II_s3 hw _ _ (fun _ => chi_g _ _) (chi_g ..) (hf _) (hf _)).symm
  have st4 {F f} (hf : ∀ a, GS (f a)) (S : Sp z w F f (phi z) (chi z)) : Sp z w (fun a b c d => ∑ k ∈ range (sz z (sy z d)), Uo z (sy z d) (lc z d) k*F a b c (gi z (sy z d) k)) f (phi z) (phi z) := fun a ha b hb c hc d hd e =>
    (sum_congr rfl fun k hk => congrArg _ (S a ha b hb c hc _ (G hd hk).1 (by rw [e,s2,s2,(G hd hk).2.1]))).trans (II_s4 hw _ _ (fun _ => chi_g _ _) (phi_g ..) (hf _) (hf _)).symm
  have M0 : Sp z w (G0 z w) _ _ _ := memo H hz S0 1 (.inr ⟨rfl,rfl⟩)
  --> M0 : Sp z w (G0 z w) (chi z) (chi z) (chi z)
  have M1 : Sp z w (G1 z w) _ _ _ := memo H hz (F:=A1 z w) (st3 (chi_g z) M0) 0 (.inl rfl)
  --> M1 : Sp z w (G1 z w) (chi z) (phi z) (chi z)
  have M2 : Sp z w (G2 z w) _ _ _ := memo H hz (F:=A2 z w) (st4 (chi_g z) M1) 1 (.inr ⟨rfl,rfl⟩)
  --> M2 : Sp z w (G2 z w) (chi z) (phi z) (phi z)
  have M2' : Sp z w (fun a b c d => G2 z w c d a b) (phi z) (chi z) (chi z) := fun a ha b hb c hc d hd e => (M2 c hc d hd a ha b hb e.symm).trans (II_sw ..)
  have M3 : Sp z w (G3 z w) _ _ _ := memo H hz (F:=A3 z w) (st3 (phi_g z) M2') 0 (.inl rfl)
  --> M3 : Sp z w (G3 z w) (phi z) (phi z) (chi z)
  have M4 : Sp z w (G4 z w) _ _ _ := memo H hz (F:=A4 z w) (st4 (phi_g z) M3) 1 (.inr ⟨rfl,rfl⟩)
  --> M4 : Sp z w (G4 z w) (phi z) (phi z) (phi z)
  unfold ER; split_ifs with e
  --> e : s2 z a b = s2 z c d  ⊢ G4 z w a b c d = II w (phi z a) (phi z b) (phi z c) (phi z d)
  · exact M4 a ha b hb c hc d hd e
  --> e : ¬s2 z a b = s2 z c d  ⊢ 0 = II w (phi z a) (phi z b) (phi z c) (phi z d)
  obtain ⟨g,hg,m⟩ := ch_ne (s2_lt ..) (s2_lt ..) e
  --> g : ℕ;  hg : g < 4;  m : ch (s2 z a b) g * ch (s2 z c d) g = -1
  have := II_RF g w (phi z a) (phi z b) (phi z c) (phi z d)
  --> this : (II w (fun x => phi z a (RF g x)) (fun x => phi z b (RF g x)) (fun x => phi z c (RF g x)) fun x => phi z d (RF g x)) = II w (phi z a) (phi z b) (phi z c) (phi z d)
  simp only [phi_S H hz ha g hg, phi_S H hz hb g hg, phi_S H hz hc g hg, phi_S H hz hd g hg, II_cm] at this
  --> this : ch (sy z a) g * ch (sy z b) g * ch (sy z c) g * ch (sy z d) g * … = II w (phi z a) (phi z b) (phi z c) (phi z d)
  rw [ch_x (s ha) (s hb) hg, mul_assoc (ch _ _), ch_x (s hc) (s hd) hg, ← s2, ← s2, m] at this
  --> this : -1 * II w (phi z a) (phi z b) (phi z c) (phi z d) = II w (phi z a) (phi z b) (phi z c) (phi z d)
  linarith
end B
end
end

-- Module Up
def Up.Facts : Prop :=
  ((Numerics.«nO» (1 : ℕ)) ≤ (256 : ℕ)) ∧
  (∀ «i» : ℕ, «i» < (Numerics.«ND») → (((Numerics.«dt» «i» (0 : ℕ)) < (Numerics.«dt» «i» (1 : ℕ))) ∧ (((Numerics.«dt» «i» (1 : ℕ)) < (Numerics.«dt» «i» (2 : ℕ))) ∧ (((Numerics.«dt» «i» (2 : ℕ)) < (Numerics.«dt» «i» (3 : ℕ))) ∧ … (the rest restates the numerics in Lean)
section
noncomputable section
namespace B
open QM Numerics Finset CI
set_option maxHeartbeats 400000
def SS := screened (fun r => Real.exp (-0.31*r)/r) 6 3 nuclei
lemma pot_e (x) : SS.potential x = enuc+∑ i, UU (x i)+∑ i, ∑ j ∈ Iio i, vv 0 ‖x i-x j‖ := by
  have n : nuclei = [(nz 0,nuc 0),(nz 1,nuc 1),(nz 2,nuc 2),(nz 3,nuc 3)] := by simp [nuclei,nz,nuc,nr]
  have d (a b) : nd a b = ‖nuc a-nuc b‖ := by rw [← Real.sqrt_sq (norm_nonneg _), nsq]; /-> ⊢ nd a b = √(((nuc a).ofLp 0 - (nuc b).ofLp 0) ^ 2 + ((nuc a).ofLp 1 - (nuc b).ofLp 1) ^ 2 + ((nuc a).ofLp 2 - (nuc b).ofLp 2) ^ 2) -/ simp [nd,nuc,sum_range_succ]
  simp only [SS,screened,n,screenedRepulsion,enuc,d,UU,Yn,v0,sum_range_succ,sum_range_zero,List.map,List.sum_cons,List.sum_nil,sum_sub_distrib,sum_neg_distrib,zero_add,add_zero,sum_add_distrib]
  ring
lemma vw {n} (i j : Fin n) : Weight fun x : Config n => vv 0 ‖x i-x j‖ := v0_w.comp (A:=fun x : Config n => x i-x j) (by fun_prop)
lemma SS_r : Regular SS := by
  have m {A : Config 6 → Space} (c : Measurable A) (h : Mild fun x => 1/‖A x‖) : Mild fun x => vv 0 ‖A x‖ :=
    h.mono (Measurable.aestronglyMeasurable (by fun_prop)) fun x => abs_le_abs_of_nonneg (vv_n _ _) (v0_le _)
  refine Mild.regular ?_ (fun _ => one_pos) (sector_pauli 3)
  --> ⊢ Mild SS.potential
  rw [funext pot_e]
  --> ⊢ Mild fun x => enuc + ∑ i, UU (x i) + ∑ i, ∑ j < i, vv 0 ‖x i - x j‖
  exact ((Mild.const _).add (.sum _ fun i => .neg (.sum _ fun a => .const_mul (m (A:=fun x => x i-nuc a) (by fun_prop) (by fun_prop)) _))).add (.sum _ fun i => .sum _ fun j => m (by fun_prop) (by fun_prop))
def chn (l : List ℕ) : CI.Vec := l.foldr (fun p v => cre p v) (basis ∅)
lemma chn_e {l : List ℕ} (h : l.Pairwise (·<·)) : chn l = basis l.toFinset := by
  induction h with
  | nil => rfl
  | @cons a l h _ ih =>
    change cre a (chn l) = _
    rw [ih, cre_basis, if_neg (by simp; grind), phase, prod_eq_one (fun q hq => if_neg (by simp at hq; grind))]; simp
lemma ann_c (p q) (v : CI.Vec) : ann p (cre q v) = dl p q • v-cre q (ann p v) := by simp [ann_cre,dl]
lemma ann_0 (p) : ann p (basis ∅) = 0 := by simp [ann_basis]
def l6 (o : ℕ → ℕ) := [o 0,o 1,o 2,o 3,o 4,o 5]
def l4 (o : ℕ → ℕ) (m) := [o (rst m 0),o (rst m 1),o (rst m 2),o (rst m 3)]
def dA (a b p r : ℕ) := dl p a*dl r b-dl p b*dl r a
lemma ann2 (o p r) : ann r (ann p (chn (l6 o))) = ∑ m ∈ range 15, ((-1)^(pii m+pj m+1)*dA (o (pii m)) (o (pj m)) p r) • chn (l4 o m) := by
  simp only [sum_range_succ, sum_range_zero]
  norm_num [l4,rst,pii,pj]
  simp only [chn,l6,List.foldr,ann_c,ann_0,map_sub,map_smul,map_zero,dA]
  module
lemma tri (F : ℕ → ℕ → ℝ) (n) (h : ∀ i j, F i j = F j i) : ∑ i ∈ range n, ∑ j ∈ range n, F i j = ∑ i ∈ range n, (F i i+2*∑ j ∈ range i, F i j) := …  -- left out, as it's much like another proof
lemma num_e {M} (v : CI.Vec) (k : ℝ) (h : ∀ A, v A≠0 → A ⊆ range M ∧ (#A:ℝ)=k) (u) : ∑ r ∈ range M, dot M (ann r v) (ann r u) = k*dot M v u := by
  rw [← sum_congr rfl fun r hr => dot_cre (mem_range.1 hr) _ _]
  --> ⊢ ∑ r ∈ range M, ((dot M) ((cre r) ((ann r) v))) u = k * ((dot M) v) u
  simp only [dot_apply]; rw [sum_comm, mul_sum]; refine sum_congr rfl fun A _ => ?_
  --> A : Finset ℕ;  x✝ : A ∈ (range M).powerset
  --> ⊢ ∑ x ∈ range M, (cre x) ((ann x) v) A * u A = k * (v A * u A)
  have this (r) : cre r (ann r v) A = if r ∈ A then v A else 0 := by
    rw [cre_apply, ann_apply]; split_ifs with a b <;> try first | rfl | simp at b
    --> a : r ∈ A;  b : True  ⊢ phase r A * (phase r (A.erase r) * v (insert r (A.erase r))) = v A
    rw [insert_erase a, phase, phase, prod_erase _ (by simp), ← mul_assoc, ← prod_mul_distrib, prod_eq_one (fun _ _ => by split_ifs <;> norm_num), one_mul]
  by_cases z : v A=0
  --> z : v A = 0
  · simp [this,z]
  --> z : ¬v A = 0
  · simp [this, inter_eq_right.2 (h A z).1, (h A z).2]
def Hu (p q : ℕ) := if p%2=q%2 then form₁ UU (phi 1 (p/2)) (phi 1 (q/2))+(enuc-EU)/6*dl (p/2) (q/2) else 0
def Vu (p q r s : ℕ) := if p%2=q%2 ∧ r%2=s%2 then II 0 (phi 1 (p/2)) (phi 1 (q/2)) (phi 1 (r/2)) (phi 1 (s/2)) else 0
def Gu (p q r s : ℕ) := Vu p q r s+Hu p q/5*dl r s+Hu r s/5*dl p q
lemma Gu1 (p q r s) : Gu p q r s = Gu r s p q := by unfold Gu Vu; rw [II_sw]; simp only [and_comm]; /-> ⊢ (if p % 2 = q % 2 ∧ r % 2 = s % 2 then II 0 (phi 1 (r / 2)) (phi 1 (s / 2)) (phi 1 (p / 2)) (phi 1 (q / 2)) else 0) + Hu p q / 5 * dl r s + Hu r s / 5 * dl p q = (if p % 2 = q % 2 ∧ r % 2 = s % 2 then II 0 (phi 1 (r / 2)) (phi 1 (s / 2)) (phi 1 (p / 2)) (phi 1 (q / 2)) else 0) + Hu r s / 5 * dl p q + Hu p q / 5 * dl r s -/ ring
lemma dl_c (p q) : dl p q = dl q p := by simp only [dl, eq_comm]
lemma Gu2 (p q r s) : Gu p q r s = Gu q p s r := by
  have this (p q) : Hu p q = Hu q p := by unfold Hu; rw [form₁_comm, dl_c]; /-> ⊢ (if p % 2 = q % 2 then form₁ UU (phi 1 (q / 2)) (phi 1 (p / 2)) + (enuc - EU) / 6 * dl (q / 2) (p / 2) else 0) = if q % 2 = p % 2 then form₁ UU (phi 1 (q / 2)) (phi 1 (p / 2)) + (enuc - EU) / 6 * dl (q / 2) (p / 2) else 0 -/ simp only [eq_comm]
  unfold Gu Vu; rw [II_12, II_34, this p, this r, dl_c p, dl_c r]; /-> ⊢ (if p % 2 = q % 2 ∧ r % 2 = s % 2 then II 0 (phi 1 (q / 2)) (phi 1 (p / 2)) (phi 1 (s / 2)) (phi 1 (r / 2)) else 0) + Hu q p / 5 * dl s r + Hu s r / 5 * dl q p = (if q % 2 = p % 2 ∧ s % 2 = r % 2 then II 0 (phi 1 (q / 2)) (phi 1 (p / 2)) (phi 1 (s / 2)) (phi 1 (r / 2)) else 0) + Hu q p / 5 * dl s r + Hu s r / 5 * dl q p -/ simp only [eq_comm (a:=p%2), eq_comm (a:=r%2)]
def g3' (p q r s : ℕ) : ℝ :=
  let g1 := if p%2=q%2 ∧ r%2=s%2 then ER 1 0 (p/2) (q/2) (r/2) (s/2) else 0
  let g2 (p q r s : ℕ) := if p%2=q%2 ∧ r=s then hu (p/2) (q/2)/5 else 0
  if p≠q ∧ r≠s then g1 else g1+g2 p q r s+g2 r s p q
def g4' (t u) := uX u*(g3' (uP t) (uP u) (uR t) (uR u)-g3' (uP t) (uR u) (uR t) (uP u))
lemma upper_e : upper = ∑ t ∈ range (ND*15), uX t*(g4' t t+2*∑ k ∈ range (t-glo t), g4' t (glo t+k)) := rfl
lemma g3_e (O : Orb.Facts) {p q r s} (a : p<2*nO 1) (b : q<2*nO 1) (c : r<2*nO 1) (d : s<2*nO 1) : g3' p q r s = Gu p q r s := by
  have h {p q} (a : p<nO 1) (b : q<nO 1) : hu p q = form₁ UU (phi 1 p) (phi 1 q)+(enuc-EU)/6*dl p q := by
    rw [phi_e O one_lt_two a, phi_e O one_lt_two b, form₁_sum_sum UU_w _ _ _ _ (fun _ _ => pr_t _) (fun _ _ => pr_t _)]
    --> ⊢ hu p q = ∑ i ∈ range (nO 1), ∑ j ∈ range (nO 1), cf 1 p i * form₁ UU (pr (off 1 + i)) (pr (off 1 + j)) * cf 1 q j + (enuc - EU) / 6 * dl p q
    simp only [form_UU (pr_t _) (pr_t _), kin_e, Yn, pn_e (Nat.zero_le 2), hu, hq, hp, mul_sum, mul_assoc]
  simp (disch:=omega) only [g3', ER_e O, h, Gu, Vu, Hu]
  generalize (if p%2=q%2 ∧ r%2=s%2 then _ else _ : ℝ) = x
  --> x : ℝ  ⊢ (long)
  by_cases p=q <;> by_cases r=s <;> simp [*,dl,ite_div]
lemma sec_a (o : ℕ → ℕ) (M) (nd : (l6 o).Nodup) (h : (l6 o).toFinset ⊆ range M) (k : ∑ k ∈ range 6, o k%2 = 3) :
    (l6 o).toFinset ⊆ range M ∧ #(l6 o).toFinset = 3+3 ∧ #{p ∈ (l6 o).toFinset | p%2=0} = 3 ∧ #{p ∈ (l6 o).toFinset | p%2=1} = 3 := by
  have a : #(l6 o).toFinset = 3+3 := List.toFinset_card_of_nodup nd
  have e (x : ℕ) : (if x%2=1 then 1 else 0) = x%2 := by split_ifs <;> omega
  have b : #{p ∈ (l6 o).toFinset | p%2=1} = 3 := by
    rw [card_filter, List.sum_toFinset _ nd, ← k]; simp only [e,l6,List.map,List.sum_cons,List.sum_nil,sum_range_succ,sum_range_zero]; /-> ⊢ o 0 % 2 + (o 1 % 2 + (o 2 % 2 + (o 3 % 2 + (o 4 % 2 + (o 5 % 2 + 0))))) = 0 + o 0 % 2 + o 1 % 2 + o 2 % 2 + o 3 % 2 + o 4 % 2 + o 5 % 2 -/ ring
  have c := card_filter_add_card_filter_not (s:=(l6 o).toFinset) (·%2=0)
  --> c : #({x ∈ (l6 o).toFinset | x % 2 = 0}) + #({a ∈ (l6 o).toFinset | ¬a % 2 = 0}) = #(l6 o).toFinset
  simp only [Nat.mod_two_not_eq_zero,a,b] at c
  --> c : #({x ∈ (l6 o).toFinset | x % 2 = 0}) + 3 = 3 + 3
  exact ⟨h,a,Nat.add_right_cancel c,b⟩
lemma key_i {a b c d e f g h n : ℕ} (k : n ≤ 256) (x : a<b ∧ b<c ∧ c<d ∧ d<2*n) (y : e<f ∧ f<g ∧ g<h ∧ h<2*n) :
    dot (2*n) (chn [a,b,c,d]) (chn [e,f,g,h]) = dl (((a*512+b)*512+c)*512+d) (((e*512+f)*512+g)*512+h) := by
  have p : [a,b,c,d].Pairwise (·<·) := by simp; /-> ⊢ (a < b ∧ a < c ∧ a < d) ∧ (b < c ∧ b < d) ∧ c < d -/ omega
  have q : [e,f,g,h].Pairwise (·<·) := by simp; /-> ⊢ (e < f ∧ e < g ∧ e < h) ∧ (f < g ∧ f < h) ∧ g < h -/ omega
  have i {a b c d : ℕ} (x : b<512) (y : d<512) (e : a*512+b=c*512+d) : a=c ∧ b=d := by clear * - x y e; omega
  rw [chn_e p, chn_e q, dot_basis (fun x => by simp; omega), basis, Pi.single_apply, dl]
  --> ⊢ (if [a, b, c, d].toFinset = [e, f, g, h].toFinset then 1 else 0) = if ((a * 512 + b) * 512 + c) * 512 + d = ((e * 512 + f) * 512 + g) * 512 + h then 1 else 0
  obtain ⟨b1,c1,d1,f1,g1,h1⟩ : b<512 ∧ c<512 ∧ d<512 ∧ f<512 ∧ g<512 ∧ h<512 := by omega
  refine if_congr ⟨fun e => ?_, fun e => ?_⟩ (by simp) (by simp)
  --> y : e✝ < f ∧ f < g ∧ g < h ∧ h < 2 * n;  q : List.Pairwise (fun x1 x2 => x1 < x2) [e✝, f, g, h]
  --> e : [a, b, c, d].toFinset = [e✝, f, g, h].toFinset
  --> ⊢ ((a * 512 + b) * 512 + c) * 512 + d = ((e✝ * 512 + f) * 512 + g) * 512 + h
  · cases p.eq_of_mem_iff q (List.toFinset.ext_iff.1 e); /-> f1 : b < 512;  g1 : c < 512;  h1 : d < 512;  y : a < b ∧ b < c ∧ c < d ∧ d < 2 * n;  q : List.Pairwise (fun x1 x2 => x1 < x2) [a, b, c, d];  e : [a, b, c, d].toFinset = [a, b, c, d].toFinset  ⊢ ((a * 512 + b) * 512 + c) * 512 + d = ((a * 512 + b) * 512 + c) * 512 + d -/ rfl
  --> y : e✝ < f ∧ f < g ∧ g < h ∧ h < 2 * n;  q : List.Pairwise (fun x1 x2 => x1 < x2) [e✝, f, g, h]
  --> e : ((a * 512 + b) * 512 + c) * 512 + d = ((e✝ * 512 + f) * 512 + g) * 512 + h
  --> ⊢ [a, b, c, d].toFinset = [e✝, f, g, h].toFinset
  · have u := i d1 h1 e; have v := i c1 g1 u.1; have w := i b1 f1 v.1; /-> u : (a * 512 + b) * 512 + c = (e✝ * 512 + f) * 512 + g ∧ d = h;  v : a * 512 + b = e✝ * 512 + f ∧ c = g;  w : a = e✝ ∧ b = f -/ rw [u.2,v.2,w.1,w.2]
lemma upper_b (O : Orb.Facts) (H : Up.Facts) : quantity<EU := by
  obtain ⟨h0,h1,h2,h3,h4,-⟩ := H
  --> h0 : nO 1 ≤ 256
  --> h1 : ∀ i < ND, dt i 0 < dt i 1 ∧ dt i 1 < dt i 2 ∧ dt i 2 < dt i 3 ∧ dt i 3 < dt i 4 ∧ dt i 4 < dt i 5 ∧ dt i 5 < 2 * nO 1 ∧ ∑ k ∈ range 6, dt i k % 2 = 3
  --> h2 : ∀ t < ND * 15, prm t < ND * 15 ∧ glo t ≤ t ∧ uK (glo t) = uK t ∧ (glo t = 0 ∨ uK (glo t - 1) < uK t)
  --> h3 : ∀ t < ND * 15 - 1, uK t < uK (t + 1) ∨ uK t = uK (t + 1) ∧ prm t < prm (t + 1);  h4 : upper < 0
  have lt {e} (h : e<ND*15) : e/15<ND := by omega
  have srt {i} (h : i<ND) : (l6 (dt i)).Pairwise (·<·) := by have := h1 i h; simp [l6]; omega
  have o4 {e} (h : e<ND*15) : (let o := dt (e/15); let m := e%15; o (rst m 0)<o (rst m 1) ∧ o (rst m 1)<o (rst m 2) ∧ o (rst m 2)<o (rst m 3) ∧ o (rst m 3)<2*nO 1 ∧ o (pii m)<2*nO 1 ∧ o (pj m)<2*nO 1) := by
    have := h1 _ (lt h); have l : e%15<15 := by omega
    --> this : dt (e / 15) 0 < dt (e / 15) 1 ∧ dt (e / 15) 1 < dt (e / 15) 2 ∧ dt (e / 15) 2 < dt (e / 15) 3 ∧ dt (e / 15) 3 < dt (e / 15) 4 ∧ dt (e / 15) 4 < dt (e / 15) 5 ∧ dt (e / 15) 5 < 2 * nO 1 ∧ ∑ k ∈ range 6, dt (e / 15) k % 2 = 3
    generalize e%15 = m at l ⊢; /-> m : ℕ;  l : m < 15  ⊢ let o := dt (e / 15); let m := m; … -/ interval_cases m <;> norm_num [rst,pii,pj] <;> omega
  let M := 2*nO 1
  let v := ∑ i ∈ range ND, dc i • chn (l6 (dt i))
  have hv : v ∈ sector M (·%2) 3 3 := Submodule.sum_mem _ fun i hi => Submodule.smul_mem _ _ (by
    --> i : ℕ;  hi : i ∈ range ND  ⊢ chn (l6 (dt i)) ∈ sector M (fun x => x % 2) 3 3
    rw [mem_range] at hi; have h := h1 i hi
    --> hi : i < ND
    --> h : dt i 0 < dt i 1 ∧ dt i 1 < dt i 2 ∧ dt i 2 < dt i 3 ∧ dt i 3 < dt i 4 ∧ dt i 4 < dt i 5 ∧ dt i 5 < 2 * nO 1 ∧ ∑ k ∈ range 6, dt i k % 2 = 3
    rw [chn_e (srt hi)]
    --> ⊢ basis (l6 (dt i)).toFinset ∈ sector M (fun x => x % 2) 3 3
    refine basis_mem (sec_a _ _ (srt hi).nodup (fun x => ?_) h.2.2.2.2.2.2)
    --> x : ℕ  ⊢ x ∈ (l6 (dt i)).toFinset → x ∈ range M
    obtain ⟨a,b,c,d,e,f,-⟩ := h; simp [l6]; /-> a : dt i 0 < dt i 1;  b : dt i 1 < dt i 2;  c : dt i 2 < dt i 3;  d : dt i 3 < dt i 4;  e : dt i 4 < dt i 5;  f : dt i 5 < 2 * nO 1  ⊢ x = dt i 0 ∨ x = dt i 1 ∨ x = dt i 2 ∨ x = dt i 3 ∨ x = dt i 4 ∨ x = dt i 5 → x < M -/ omega)
  have hb := CI.SpinOrbitals.interleave (φ:=fun _ => phi 1) fun _ _ => phi_O O one_lt_two
  --> hb : CI.SpinOrbitals (2 * nO 1) (fun x => x % 2) fun p => phi 1 (p / 2)
  have El := elements_form (S:=SS) (w:=fun y z => vv 0 ‖y-z‖) (fun _ => rfl) ⟨pot_e, fun y z => by rw [norm_sub_rev], UU_w, fun _ => vw⟩
  --> El : Elements (form SS) enuc (form₁ UU) fun ρ σ => ∫ (y : Space) (z : Space), ρ y * σ z * vv 0 ‖y - z‖
  refine SS_r.groundEnergy_lt ((smoothable_pauli 3).admits (trial_wave (v:=v) hb) pauli_wave) ?_
  --> ⊢ SS.energy (wave 6 3 (2 * nO 1) (fun x => x % 2) (fun p => phi 1 (p / 2)) v) < EU * ∫ (x : Config 6), wave 6 3 (2 * nO 1) (fun x => x % 2) (fun p => phi 1 (p / 2)) v x ^ 2
  simp only [sq]; rw [← form_self, element_wave El hb (by rfl) hv hv, overlap_wave hb (by rfl) hv hv]
  --> ⊢ element (2 * nO 1) (fun x => x % 2) enuc (fun p q => form₁ UU (phi 1 (p / 2)) (phi 1 (q / 2))) (fun p q r s => ∫ (y : Space) (z : Space), (phi 1 (p / 2) * phi 1 (q / 2)) y * (phi 1 (r / 2) * phi 1 (s / 2)) z * vv 0 ‖y - z‖) v v < EU * ((dot (2 * nO 1)) v) v
  have n6 := num_e (M:=M) v 6 (fun A h => by have := mem_sector.1 hv A h; simp [this.1,this.2.1]) v
  --> n6 : ∑ r ∈ range M, ((dot M) ((ann r) v)) ((ann r) v) = 6 * ((dot M) v) v
  have n5 (p) := num_e (M:=M) (ann p v) 5 fun A h => by
    --> p : ℕ;  A : Finset ℕ;  h : (ann p) v A ≠ 0  ⊢ A ⊆ range M ∧ ↑(#A) = 5
    rw [ann_apply] at h; split_ifs at h with m; /-> m : p ∈ A;  h : 0 ≠ 0 -/ · simp at h
    --> m : p ∉ A;  h : phase p A * v (insert p A) ≠ 0
    obtain ⟨a,b,-⟩ := mem_sector.1 hv _ (right_ne_zero_of_mul h)
    --> a : insert p A ⊆ range M;  b : #(insert p A) = 3 + 3
    rw [card_insert_of_notMem m] at b; /-> b : #A + 1 = 3 + 3 -/ exact ⟨(subset_insert _ _).trans a, by norm_cast; /-> ⊢ #A = 5 -/ omega⟩
  --> n5 : ∀ (p : ℕ) (u : Vec), ∑ r ∈ range M, ((dot M) ((ann r) ((ann p) v))) ((ann r) u) = 5 * ((dot M) ((ann p) v)) u
  let Q (G : ℕ → ℕ → ℕ → ℕ → ℝ) := ∑ p ∈ range M, ∑ q ∈ range M, ∑ r ∈ range M, ∑ s ∈ range M, G p q r s*dot M (ann r (ann p v)) (ann s (ann q v))
  have q1 : Q (fun p q r s => Hu p q/5*dl r s) = ∑ p ∈ range M, ∑ q ∈ range M, Hu p q*dot M (ann p v) (ann q v) := by
    refine sum_congr rfl fun p _ => sum_congr rfl fun q _ => ?_
    --> p : ℕ;  x✝¹ : p ∈ range M;  q : ℕ;  x✝ : q ∈ range M
    --> ⊢ ∑ r ∈ range M, ∑ s ∈ range M, (fun p q r s => Hu p q / 5 * dl r s) p q r s * ((dot M) ((ann r) ((ann p) v))) ((ann s) ((ann q) v)) = …
    simp +contextual only [dl, mul_ite, ite_mul, mul_one, mul_zero, zero_mul, sum_ite_eq, if_true, ← mul_sum, n5]; /-> ⊢ Hu p q / 5 * (5 * ((dot M) ((ann p) v)) ((ann q) v)) = Hu p q * ((dot M) ((ann p) v)) ((ann q) v) -/ ring
  have q2 (G : ℕ → ℕ → ℕ → ℕ → ℝ) : Q (fun p q r s => G r s p q) = Q G := by
    simp only [Q]; rw [sum_comm_cycle]; refine sum_congr rfl fun r _ => ?_; rw [sum_comm_cycle]
    --> r : ℕ;  x✝ : r ∈ range M
    --> ⊢ ∑ z ∈ range M, ∑ x ∈ range M, ∑ y ∈ range M, G r z x y * ((dot M) ((ann r) ((ann x) v))) ((ann z) ((ann y) v)) = ∑ q ∈ range M, ∑ r_1 ∈ range M, ∑ s ∈ range M, G r q r_1 s * ((dot M) ((ann r_1) ((ann r) v))) ((ann s) ((ann q) v))
    congr! 4 with s _ p _ q _; rw [ann_ann r, ann_ann s]; /-> s : ℕ;  a✝² : s ∈ range M;  p : ℕ;  a✝¹ : p ∈ range M;  q : ℕ;  a✝ : q ∈ range M  ⊢ ((dot M) (-(ann p) ((ann r) v))) (-(ann q) ((ann s) v)) = ((dot M) ((ann p) ((ann r) v))) ((ann q) ((ann s) v)) -/ simp
  have q3 : Q Gu = Q Vu+Q (fun p q r s => Hu p q/5*dl r s)+Q (fun p q r s => Hu r s/5*dl p q) := by simp only [Q,Gu,add_mul,sum_add_distrib]
  rw [q2 fun p q r s => Hu p q/5*dl r s, q1] at q3
  --> q3 : Q Gu = Q Vu + ∑ p ∈ range M, ∑ q ∈ range M, Hu p q * ((dot M) ((ann p) v)) ((ann q) v) + ∑ p ∈ range M, ∑ q ∈ range M, Hu p q * ((dot M) ((ann p) v)) ((ann q) v)
  suffices Q Gu = 2*upper by
    --> this : Q Gu = 2 * upper
    have a (p q) : Hu p q = (if p%2=q%2 then form₁ UU (phi 1 (p/2)) (phi 1 (q/2)) else 0)+if p=q then (enuc-EU)/6 else 0 := by
      unfold Hu dl; /-> ⊢ (if p % 2 = q % 2 then … + (enuc - EU) / 6 * if p / 2 = q / 2 then 1 else 0 else 0) = (if p % 2 = q % 2 then form₁ UU (phi 1 (p / 2)) (phi 1 (q / 2)) else 0) + … -/ split_ifs <;> first | omega | simp
    have b (p q r s) : ∫ y, ∫ z, (phi 1 p*phi 1 q) y*(phi 1 r*phi 1 s) z*vv 0 ‖y-z‖ = II 0 (phi 1 p) (phi 1 q) (phi 1 r) (phi 1 s) :=
      (integral_prod _ (((phi_g 1 p).mul (phi_g 1 q)).i2 ((phi_g 1 r).mul (phi_g 1 s)) (Nat.zero_le 2))).symm
    have c : ∑ p ∈ range M, ∑ q ∈ range M, (if p=q then (enuc-EU)/6 else 0)*dot M (ann p v) (ann q v) = (enuc-EU)/6*(6*dot M v v) := by
      simp +contextual only [ite_mul, zero_mul, sum_ite_eq, if_true, ← mul_sum, n6]
    rw [this] at q3
    --> q3 : 2 * upper = …
    simp only [a, add_mul, sum_add_distrib, c] at q3
    --> q3 : 2 * upper = Q Vu + (∑ x ∈ range M, ∑ x_1 ∈ range M, (if x % 2 = x_1 % 2 then form₁ UU (phi 1 (x / 2)) (phi 1 (x_1 / 2)) else 0) * ((dot M) ((ann x) v)) ((ann x_1) v) + (enuc - EU) / 6 * (6 * ((dot M) v) v)) + (∑ x ∈ range M, ∑ x_1 ∈ range M, (if x % 2 = x_1 % 2 then form₁ UU (phi 1 (x / 2)) (phi 1 (x_1 / 2)) else 0) * ((dot M) ((ann x) v)) ((ann x_1) v) + (enuc - EU) / 6 * (6 * ((dot M) v) v))
    simp only [element,b]; simp only [Q,Vu,M] at q3; linarith
  have mono {s t} (l : s<t) (h : t<ND*15) : uK s<uK t ∨ uK s=uK t ∧ prm s<prm t := by
    induction t, l using Nat.le_induction with
    --> h : s.succ < ND * 15  ⊢ uK s < uK s.succ ∨ uK s = uK s.succ ∧ prm s < prm s.succ
    | base => exact h3 s (by omega)
    --> hmn✝ : s.succ ≤ t;  ih : t < ND * 15 → uK s < uK t ∨ uK s = uK t ∧ prm s < prm t;  h : t + 1 < ND * 15
    --> ⊢ uK s < uK (t + 1) ∨ uK s = uK (t + 1) ∧ prm s < prm (t + 1)
    | succ t _ ih => have := h3 t (by omega); have := ih (by omega); /-> this✝ : uK t < uK (t + 1) ∨ uK t = uK (t + 1) ∧ prm t < prm (t + 1);  this : uK s < uK t ∨ uK s = uK t ∧ prm s < prm t -/ omega
  have le {s t} (l : s≤t) (h : t<ND*15) : uK s ≤ uK t := by
    rcases l.eq_or_lt with rfl|l; rfl; have := mono l h; /-> l : s < t;  this : uK s < uK t ∨ uK s = uK t ∧ prm s < prm t -/ omega
  have inj : Set.InjOn prm (range (ND*15)) := fun s hs t ht e => by
    --> s : ℕ;  hs : s ∈ ↑(range (ND * 15));  t : ℕ;  ht : t ∈ ↑(range (ND * 15));  e : prm s = prm t
    --> ⊢ s = t
    simp only [coe_range, Set.mem_Iio] at hs ht
    --> hs : s < ND * 15;  ht : t < ND * 15
    have : uK s=uK t := congrArg key e
    have a := fun l => mono (s:=s) l ht; have b := fun l => mono (s:=t) l hs; /-> a : s < t → uK s < uK t ∨ uK s = uK t ∧ prm s < prm t;  b : t < s → uK t < uK s ∨ uK t = uK s ∧ prm t < prm s -/ omega
  have im : (range (ND*15)).image prm = range (ND*15) := eq_of_subset_of_card_le (image_subset_iff.2 fun t h => mem_range.2 (h2 t (mem_range.1 h)).1) (card_image_of_injOn inj).ge
  let b (t) := chn (l4 (dt (prm t/15)) (prm t%15))
  have w (p r) : ann r (ann p v) = ∑ t ∈ range (ND*15), (uX t*dA (uP t) (uR t) p r) • b t := by
    simp only [v,map_sum,map_smul,ann2,smul_sum,smul_smul]
    --> ⊢ ∑ x ∈ range ND, ∑ x_1 ∈ range 15, (dc x * ((-1) ^ (pii x_1 + pj x_1 + 1) * dA (dt x (pii x_1)) (dt x (pj x_1)) p r)) • chn (l4 (dt x) x_1) = …
    rw [← sum_range_div_mod]; conv_lhs => rw [← im, sum_image inj]
    --> ⊢ ∑ x ∈ range (ND * 15), (dc (prm x / 15) * ((-1) ^ (pii (prm x % 15) + pj (prm x % 15) + 1) * dA (dt (prm x / 15) (pii (prm x % 15))) (dt (prm x / 15) (pj (prm x % 15))) p r)) • chn (l4 (dt (prm x / 15)) (prm x % 15)) = …
    simp only [uX,uP,uR,b,mul_assoc,Nat.cast_one]
  have bb {s t} (hs : s<ND*15) (ht : t<ND*15) : dot M (b s) (b t) = dl (uK s) (uK t) := by
    have x := o4 (h2 s hs).1; have y := o4 (h2 t ht).1; dsimp only at x y
    --> x : dt (prm s / 15) (rst (prm s % 15) 0) < dt (prm s / 15) (rst (prm s % 15) 1) ∧ dt (prm s / 15) (rst (prm s % 15) 1) < dt (prm s / 15) (rst (prm s % 15) 2) ∧ dt (prm s / 15) (rst (prm s % 15) 2) < dt (prm s / 15) (rst (prm s % 15) 3) ∧ dt (prm s / 15) (rst (prm s % 15) 3) < 2 * nO 1 ∧ dt (prm s / 15) (pii (prm s % 15)) < 2 * nO 1 ∧ dt (prm s / 15) (pj (prm s % 15)) < 2 * nO 1
    --> y : dt (prm t / 15) (rst (prm t % 15) 0) < dt (prm t / 15) (rst (prm t % 15) 1) ∧ dt (prm t / 15) (rst (prm t % 15) 1) < dt (prm t / 15) (rst (prm t % 15) 2) ∧ dt (prm t / 15) (rst (prm t % 15) 2) < dt (prm t / 15) (rst (prm t % 15) 3) ∧ dt (prm t / 15) (rst (prm t % 15) 3) < 2 * nO 1 ∧ dt (prm t / 15) (pii (prm t % 15)) < 2 * nO 1 ∧ dt (prm t / 15) (pj (prm t % 15)) < 2 * nO 1
    exact key_i h0 ⟨x.1,x.2.1,x.2.2.1,x.2.2.2.1⟩ ⟨y.1,y.2.1,y.2.2.1,y.2.2.2.1⟩
  have P {t} (h : t<ND*15) : uP t<M ∧ uR t<M := (o4 (h2 t h).1).2.2.2.2
  let F (t u) := dl (uK t) (uK u)*(uX t*(uX u*(Gu (uP t) (uP u) (uR t) (uR u)-Gu (uP t) (uR u) (uR t) (uP u))))
  trans 2*∑ t ∈ range (ND*15), ∑ u ∈ range (ND*15), F t u
  --> ⊢ Q Gu = 2 * ∑ t ∈ range (ND * 15), ∑ u ∈ range (ND * 15), F t u
  · have e (x y : ℕ → ℝ) : dot M (∑ t ∈ range (ND*15), x t • b t) (∑ t ∈ range (ND*15), y t • b t) = ∑ t ∈ range (ND*15), ∑ u ∈ range (ND*15), x t*y u*dl (uK t) (uK u) := by
      rw [LinearMap.map_sum₂]; simp only [map_sum]; refine sum_congr rfl fun t ht => sum_congr rfl fun u hu => ?_
      --> t : ℕ;  ht : t ∈ range (ND * 15);  u : ℕ;  hu : u ∈ range (ND * 15)
      --> ⊢ ((dot M) (x t • b t)) (y u • b u) = x t * y u * dl (uK t) (uK u)
      simp [bb (mem_range.1 ht) (mem_range.1 hu)]; /-> ⊢ y u * (x t * dl (uK t) (uK u)) = x t * y u * dl (uK t) (uK u) -/ ring
    simp only [Q,w,e,mul_sum, sum_comm (s:=range M) (t:=range (ND*15))]
    --> ⊢ ∑ x ∈ range (ND * 15), ∑ y ∈ range (ND * 15), ∑ x_1 ∈ range M, ∑ x_2 ∈ range M, ∑ x_3 ∈ range M, ∑ x_4 ∈ range M, Gu x_1 x_2 x_3 x_4 * (uX x * dA (uP x) (uR x) x_1 x_3 * (uX y * dA (uP y) (uR y) x_2 x_4) * dl (uK x) (uK y)) = ∑ x ∈ range (ND * 15), ∑ i ∈ range (ND * 15), 2 * F x i
    refine sum_congr rfl fun t ht => sum_congr rfl fun u hu => ?_
    --> t : ℕ;  ht : t ∈ range (ND * 15);  u : ℕ;  hu : u ∈ range (ND * 15)
    --> ⊢ ∑ x ∈ range M, ∑ x_1 ∈ range M, ∑ x_2 ∈ range M, ∑ x_3 ∈ range M, Gu x x_1 x_2 x_3 * (uX t * dA (uP t) (uR t) x x_2 * (uX u * dA (uP u) (uR u) x_1 x_3) * dl (uK t) (uK u)) = 2 * F t u
    simp only [F]; generalize dl (uK t) (uK u) = d
    --> d : ℝ
    --> ⊢ ∑ x ∈ range M, ∑ x_1 ∈ range M, ∑ x_2 ∈ range M, ∑ x_3 ∈ range M, Gu x x_1 x_2 x_3 * (… * d) = 2 * (d * (uX t * (uX u * (Gu (uP t) (uP u) (uR t) (uR u) - Gu (uP t) (uR u) (uR t) (uP u)))))
    simp [dA,dl,mul_sub,sub_mul,P (mem_range.1 ht),P (mem_range.1 hu)]
    --> ⊢ Gu (uP t) (uP u) (uR t) (uR u) * (uX t * uX u * d) - Gu (uR t) (uP u) (uP t) (uR u) * (uX t * uX u * d) - (Gu (uP t) (uR u) (uR t) (uP u) * (uX t * uX u * d) - Gu (uR t) (uR u) (uP t) (uP u) * (uX t * uX u * d)) = 2 * (d * (uX t * (uX u * Gu (uP t) (uP u) (uR t) (uR u)))) - 2 * (d * (uX t * (uX u * Gu (uP t) (uR u) (uR t) (uP u))))
    simp only [Gu1 (uR t)]; /-> ⊢ … - … - (Gu (uP t) (uR u) (uR t) (uP u) * (uX t * uX u * d) - Gu (uP t) (uP u) (uR t) (uR u) * (uX t * uX u * d)) = … -/ ring
  --> ⊢ 2 * ∑ t ∈ range (ND * 15), ∑ u ∈ range (ND * 15), F t u = 2 * upper
  rw [tri _ _ fun t u => by simp only [F]; rw [dl_c, Gu2 (uP t), Gu2 (uP t), Gu1 (uR u)]; ring, upper_e]
  --> ⊢ 2 * ∑ i ∈ range (ND * 15), (F i i + 2 * ∑ j ∈ range i, F i j) = 2 * ∑ t ∈ range (ND * 15), uX t * (g4' t t + 2 * ∑ k ∈ range (t - glo t), g4' t (glo t + k))
  congr 1; refine sum_congr rfl fun t ht => ?_
  --> t : ℕ;  ht : t ∈ range (ND * 15)
  --> ⊢ F t t + 2 * ∑ j ∈ range t, F t j = uX t * (g4' t t + 2 * ∑ k ∈ range (t - glo t), g4' t (glo t + k))
  rw [mem_range] at ht
  --> ht : t < ND * 15
  obtain ⟨-,a,b,c⟩ := h2 t ht
  --> w : ∀ (p r : ℕ), (ann r) ((ann p) v) = ∑ t ∈ range (ND * 15), (uX t * dA (uP t) (uR t) p r) • b✝ t
  --> bb : ∀ {s t : ℕ}, s < ND * 15 → t < ND * 15 → ((dot M) (b✝ s)) (b✝ t) = dl (uK s) (uK t)
  --> a : glo t ≤ t;  b : uK (glo t) = uK t;  c : glo t = 0 ∨ uK (glo t - 1) < uK t
  have f {u} (l : glo t≤u) (h : u≤t) : F t u = uX t*g4' t u := by
    have := le l (by omega); have := le h ht; have p := P ht; have q := P (h.trans_lt ht)
    --> this✝ : uK (glo t) ≤ uK u;  this : uK u ≤ uK t;  p : uP t < M ∧ uR t < M;  q : uP u < M ∧ uR u < M
    simp only [F]; rw [g4', g3_e O p.1 q.1 p.2 q.2, g3_e O p.1 q.2 p.2 q.1, dl, if_pos (by omega)]; /-> ⊢ 1 * (uX t * (uX u * (Gu (uP t) (uP u) (uR t) (uR u) - Gu (uP t) (uR u) (uR t) (uP u)))) = uX t * (uX u * (Gu (uP t) (uP u) (uR t) (uR u) - Gu (uP t) (uR u) (uR t) (uP u))) -/ simp
  rw [← sum_range_add_sum_Ico _ a, sum_Ico_eq_sum_range, sum_eq_zero (s:=range (glo t)), f a le_rfl, sum_congr rfl fun k hk => f (by omega) (by rw [mem_range] at hk; omega), ← mul_sum]
  --> ⊢ uX t * g4' t t + 2 * (0 + uX t * ∑ i ∈ range (t - glo t), g4' t (glo t + i)) = …
  · ring
  --> ⊢ ∀ x ∈ range (glo t), F t x = 0
  intro u hu; rw [mem_range] at hu
  --> u : ℕ;  hu : u < glo t  ⊢ F t u = 0
  have := le (s:=u) (t:=glo t-1) (by omega) (by omega)
  --> this : uK u ≤ uK (glo t - 1)
  simp only [F]; rw [dl, if_neg (by omega)]; /-> ⊢ 0 * (uX t * (uX u * (Gu (uP t) (uP u) (uR t) (uR u) - Gu (uP t) (uR u) (uR t) (uP u)))) = 0 -/ simp
end B
end
end

-- Module Win
def Win.Facts : Prop :=
  (((0 : ℝ) < (Numerics.«eta»)) ∧ (((0 : ℝ) < (Numerics.«th»)) ∧ (((Numerics.«dw») + (((1 : ℝ) + (Numerics.«eta»)) * (0.048 : ℝ))) ≤ ((1 : ℝ) - (Numerics.«th»))))) ∧
  (∀ «k» : ℕ, «k» < (3 : ℕ) → (((0 : ℕ) < (Numerics.«gn» «k»)) ∧ ((∀ «a» : ℕ, «a» < (4 : ℕ) → … (the rest restates the numerics in Lean)
section
noncomputable section
namespace B
open QM Numerics Finset Real
lemma cv_n (q r) : 0≤cv q r := by unfold cv; /-> ⊢ 0 ≤ rexp (-((q + r) / 2)) * max 0 (min (1 + (r - q) / 2) (6 * (1 - |(r - q) / 2|))) -/ positivity
lemma cv_le {q r l z : ℝ} (a : 0≤l) (b : 0≤1-l) (h : z ≤ l*q+(1-l)*r) : l*cv q r+(1-l)*cv r q ≤ exp (-z) := by
  unfold cv; rw [add_comm r q, show (q-r)/2 = -((r-q)/2) by ring, abs_neg]
  --> ⊢ l * (rexp (-((q + r) / 2)) * max 0 (min (1 + (r - q) / 2) (6 * (1 - |(r - q) / 2|)))) + (1 - l) * (rexp (-((q + r) / 2)) * max 0 (min (1 + -((r - q) / 2)) (6 * (1 - |(r - q) / 2|)))) ≤ rexp (-z)
  rcases le_total |(r-q)/2| 1 with k|k
  --> k : |(r - q) / 2| ≤ 1
  · rw [abs_le] at k
    --> k : -1 ≤ (r - q) / 2 ∧ (r - q) / 2 ≤ 1
    grw [min_le_left, min_le_left]; rw [max_eq_right (by linarith), max_eq_right (by linarith), show -z = -((q+r)/2)+((q+r)/2-z) by ring, exp_add]
    --> ⊢ l * (rexp (-((q + r) / 2)) * (1 + (r - q) / 2)) + (1 - l) * (rexp (-((q + r) / 2)) * (1 + -((r - q) / 2))) ≤ rexp (-((q + r) / 2)) * rexp ((q + r) / 2 - z)
    have : l*(1+(r-q)/2)+(1-l)*(1+ -((r-q)/2)) ≤ exp ((q+r)/2-z) := by linarith [add_one_le_exp ((q+r)/2-z)]
    linarith [mul_le_mul_of_nonneg_left this (exp_pos (-((q+r)/2))).le]
  --> k : 1 ≤ |(r - q) / 2|
  · rw [max_eq_left (min_le_of_right_le (by linarith)), max_eq_left (min_le_of_right_le (by linarith))]; /-> ⊢ l * (rexp (-((q + r) / 2)) * 0) + (1 - l) * (rexp (-((q + r) / 2)) * 0) ≤ rexp (-z) -/ simp [exp_nonneg]
lemma lo1_n (k a c i) : 0≤lo1 k a c i := by unfold lo1; split_ifs; rfl; /-> h✝ : ¬(i = 0 ∨ i + 1 = gn k)  ⊢ 0 ≤ min (cv (a * (gx k i - c) ^ 2) (a * (gx k (i + 1) - c) ^ 2)) (cv (a * (gx k i - c) ^ 2) (a * (gx k (i - 1) - c) ^ 2)) -/ exact le_min (cv_n ..) (cv_n ..)
def Nr (k i : ℕ) (x : ℝ) := i<gn k ∧ ∀ c, gx k 0≤c → c≤gx k (gn k-1) → gp k i-c ≤ |x-c| ∧ c-gq k i ≤ |x-c|
lemma interp {k} (n : 0<gn k) (mo : ∀ i<gn k, gp k i ≤ gx k i ∧ gx k i ≤ gq k i) (x : ℝ) : ∃ i j l, Nr k i x ∧ Nr k j x ∧ 0≤l ∧ 0≤1-l ∧ ∀ a≥0, ∀ c, gx k 0≤c → c≤gx k (gn k-1) →
    l*lo1 k a c i+(1-l)*lo1 k a c j ≤ exp (-(a*(x-c)^2)) ∧ exp (-(a*(x-c)^2)) ≤ l*hi1 k a c i+(1-l)*hi1 k a c j := by
  have out {a c i} (ha : 0≤a) (h : (gx k i-c)^2 ≤ (x-c)^2) : exp (-(a*(x-c)^2)) ≤ hi1 k a c i := by
    rw [hi1, exp_le_exp]; /-> ⊢ -(a * (x - c) ^ 2) ≤ a * max (gx k i - gp k i) (gq k i - gx k i) ^ 2 / 4 - a * (gx k i - c) ^ 2 -/ nlinarith [mul_nonneg ha (sq_nonneg (max (gx k i-gp k i) (gq k i-gx k i)))]
  by_cases h0 : x≤gx k 0
  --> h0 : x ≤ gx k 0
  · have N : Nr k 0 x := ⟨n, fun c a b => by have := mo 0 n; /-> c : ℝ;  a : gx k 0 ≤ c;  b : c ≤ gx k (gn k - 1);  this : gp k 0 ≤ gx k 0 ∧ gx k 0 ≤ gq k 0  ⊢ gp k 0 - c ≤ |x - c| ∧ c - gq k 0 ≤ |x - c| -/ constructor <;> linarith [abs_nonneg (x-c), neg_le_abs (x-c)]⟩
    exact ⟨0,0,1,N,N,by simp,by simp,fun a ha c p q => ⟨by simp [lo1,exp_nonneg], by simpa using out ha (by nlinarith)⟩⟩
  --> h0 : ¬x ≤ gx k 0
  by_cases h1 : gx k (gn k-1)≤ x
  --> h1 : gx k (gn k - 1) ≤ x
  · have N : Nr k (gn k-1) x := ⟨by omega, fun c a b => by have := mo (gn k-1) (by omega); /-> c : ℝ;  a : gx k 0 ≤ c;  b : c ≤ gx k (gn k - 1);  this : gp k (gn k - 1) ≤ gx k (gn k - 1) ∧ gx k (gn k - 1) ≤ gq k (gn k - 1)  ⊢ gp k (gn k - 1) - c ≤ |x - c| ∧ c - gq k (gn k - 1) ≤ |x - c| -/ constructor <;> linarith [abs_nonneg (x-c), le_abs_self (x-c)]⟩
    exact ⟨_,_,1,N,N,by simp,by simp,fun a ha c p q => ⟨by simp [lo1,exp_nonneg,Nat.sub_add_cancel n], by simpa using out ha (by nlinarith)⟩⟩
  --> h1 : ¬gx k (gn k - 1) ≤ x
  have ex (m) : x≤gx k m → ∃ i< m, gx k i≤ x ∧ x≤gx k (i+1) := by
    induction m with
    --> ⊢ x ≤ gx k 0 → ∃ i < 0, gx k i ≤ x ∧ x ≤ gx k (i + 1)
    | zero => exact fun h => (h0 h).elim
    --> ih : x ≤ gx k m → ∃ i < m, gx k i ≤ x ∧ x ≤ gx k (i + 1)
    --> ⊢ x ≤ gx k (m + 1) → ∃ i < m + 1, gx k i ≤ x ∧ x ≤ gx k (i + 1)
    | succ m ih => intro h; rcases le_total x (gx k m) with l|l
                   --> h : x ≤ gx k (m + 1);  l : x ≤ gx k m
                   · obtain ⟨i,a,b⟩ := ih l; /-> i : ℕ;  a : i < m;  b : gx k i ≤ x ∧ x ≤ gx k (i + 1) -/ exact ⟨i,by omega,b⟩
                   --> h : x ≤ gx k (m + 1);  l : gx k m ≤ x
                   · exact ⟨m,by omega,l,h⟩
  obtain ⟨i,hi,p,q⟩ := ex _ (le_of_not_ge h1)
  --> i : ℕ;  hi : i < gn k - 1;  p : gx k i ≤ x;  q : x ≤ gx k (i + 1)
  obtain ⟨l,l',l0,l1,e,hx⟩ := Icc_subset_segment (𝕜:=ℝ) (⟨p,q⟩ : x ∈ Set.Icc _ _)
  --> l l' : ℝ;  l0 : 0 ≤ l;  l1 : 0 ≤ l';  e : l + l' = 1;  hx : l • gx k i + l' • gx k (i + 1) = x
  obtain rfl : l'=1-l := by linarith
  simp only [smul_eq_mul] at hx
  --> hx : l * gx k i + (1 - l) * gx k (i + 1) = x
  have e1 : gq k i = gx k (i+1) := by rw [gq, min_eq_left (by omega)]
  have e2 : gp k (i+1) = gx k i := rfl
  have m1 := mo i (by omega); have m2 := mo (i+1) (by omega)
  --> m1 : gp k i ≤ gx k i ∧ gx k i ≤ gq k i
  --> m2 : gp k (i + 1) ≤ gx k (i + 1) ∧ gx k (i + 1) ≤ gq k (i + 1)
  refine ⟨i,i+1,l,⟨by omega, fun c _ _ => ?_⟩,⟨by omega, fun c _ _ => ?_⟩,l0,l1,fun a ha c _ _ => ?_⟩
  --> c : ℝ;  x✝¹ : gx k 0 ≤ c;  x✝ : c ≤ gx k (gn k - 1)  ⊢ gp k i - c ≤ |x - c| ∧ c - gq k i ≤ |x - c|
  iterate 2 constructor <;> linarith [le_abs_self (x-c), neg_le_abs (x-c)]
  --> a : ℝ;  ha : a ≥ 0;  c : ℝ;  x✝¹ : gx k 0 ≤ c;  x✝ : c ≤ gx k (gn k - 1)
  --> ⊢ l * lo1 k a c i + (1 - l) * lo1 k a c (i + 1) ≤ rexp (-(a * (x - c) ^ 2)) ∧ rexp (-(a * (x - c) ^ 2)) ≤ l * hi1 k a c i + (1 - l) * hi1 k a c (i + 1)
  have d : 0≤gx k (i+1)-gx k i := by linarith
  constructor
  --> ⊢ l * lo1 k a c i + (1 - l) * lo1 k a c (i + 1) ≤ rexp (-(a * (x - c) ^ 2))
  · refine le_trans ?_ (cv_le (q:=a*(gx k i-c)^2) (r:=a*(gx k (i+1)-c)^2) l0 l1 ?_)
    --> ⊢ … ≤ l * cv (a * (gx k i - c) ^ 2) (a * (gx k (i + 1) - c) ^ 2) + (1 - l) * cv (a * (gx k (i + 1) - c) ^ 2) (a * (gx k i - c) ^ 2)
    · gcongr <;> unfold lo1 <;> split_ifs <;> simp [cv_n]
    --> ⊢ a * (x - c) ^ 2 ≤ l * (a * (gx k i - c) ^ 2) + (1 - l) * (a * (gx k (i + 1) - c) ^ 2)
    · rw [← hx]; /-> ⊢ a * (l * gx k i + (1 - l) * gx k (i + 1) - c) ^ 2 ≤ … -/ linarith [show 0≤a*l*(1-l)*(gx k (i+1)-gx k i)^2 by positivity]
  --> ⊢ rexp (-(a * (x - c) ^ 2)) ≤ l * hi1 k a c i + (1 - l) * hi1 k a c (i + 1)
  · trans l*exp (a*(gx k (i+1)-gx k i)^2/4-a*(gx k i-c)^2)+(1-l)*exp (a*(gx k (i+1)-gx k i)^2/4-a*(gx k (i+1)-c)^2)
    --> ⊢ rexp (-(a * (x - c) ^ 2)) ≤ l * rexp (a * (gx k (i + 1) - gx k i) ^ 2 / 4 - a * (gx k i - c) ^ 2) + (1 - l) * rexp (a * (gx k (i + 1) - gx k i) ^ 2 / 4 - a * (gx k (i + 1) - c) ^ 2)
    · refine le_trans ?_ (convexOn_exp.2 trivial trivial l0 l1 e)
      --> ⊢ rexp (-(a * (x - c) ^ 2)) ≤ rexp (l • … + (1 - l) • …)
      rw [exp_le_exp, ← hx]; simp only [smul_eq_mul]; /-> ⊢ -(a * (l * gx k i + (1 - l) * gx k (i + 1) - c) ^ 2) ≤ l * … + (1 - l) * … -/ linarith [show 0≤a*(l-1/2)^2*(gx k (i+1)-gx k i)^2 by positivity]
    --> ⊢ l * rexp (a * (gx k (i + 1) - gx k i) ^ 2 / 4 - a * (gx k i - c) ^ 2) + (1 - l) * rexp (a * (gx k (i + 1) - gx k i) ^ 2 / 4 - a * (gx k (i + 1) - c) ^ 2) ≤ …
    · unfold hi1; rw [e1,e2]; /-> ⊢ … ≤ l * rexp (a * max (gx k i - gp k i) (gx k (i + 1) - gx k i) ^ 2 / 4 - a * (gx k i - c) ^ 2) + (1 - l) * rexp (a * max (gx k (i + 1) - gx k i) (gq k (i + 1) - gx k (i + 1)) ^ 2 / 4 - a * (gx k (i + 1) - c) ^ 2) -/ gcongr <;> simp
def w1 (k r : ℕ) (x : ℝ) := exp (-(wa r*(x-wx r k)^2))+if k<2 then exp (-(wa r*(x- -wx r k)^2)) else 0
lemma axis (H : Win.Facts) (k) (hk : k<3) (x) (C : ℕ → ℝ) (hC : ∀ r<nw, 0≤C r) :
    (∃ i<gn k, (∀ a<4, nrr k i a ≤ (x-nr a k)^2) ∧ ∑ r ∈ range nw, C r*lo2 k i r ≤ ∑ r ∈ range nw, C r*w1 k r x) ∧
    ∃ i<gn k, ∑ r ∈ range nw, C r*w1 k r x ≤ ∑ r ∈ range nw, C r*hi2 k i r := by
  obtain ⟨n,hn,hw⟩ := H.2.1 k hk
  --> n : 0 < gn k;  hn : ∀ a < 4, gx k 0 ≤ nr a k ∧ nr a k ≤ gx k (gn k - 1)
  --> hw : ∀ r < nw, gx k 0 ≤ -|wx r k| ∧ |wx r k| ≤ gx k (gn k - 1)
  obtain ⟨i,j,l,ni,nj,l0,l1,h⟩ := interp n (H.2.2.2.2.1 k hk) x
  --> i j : ℕ;  l : ℝ;  ni : Nr k i x;  nj : Nr k j x;  l0 : 0 ≤ l;  l1 : 0 ≤ 1 - l
  --> h : ∀ a ≥ 0, ∀ (c : ℝ), gx k 0 ≤ c → c ≤ gx k (gn k - 1) → l * lo1 k a c i + (1 - l) * lo1 k a c j ≤ rexp (-(a * (x - c) ^ 2)) ∧ rexp (-(a * (x - c) ^ 2)) ≤ l * hi1 k a c i + (1 - l) * hi1 k a c j
  have N {i} (h : Nr k i x) (a) (ha : a<4) : nrr k i a ≤ (x-nr a k)^2 := by
    have := h.2 _ (hn a ha).1 (hn a ha).2
    --> this : gp k i - nr a k ≤ |x - nr a k| ∧ nr a k - gq k i ≤ |x - nr a k|
    rw [nrr, ← sq_abs (x-_)]; gcongr; /-> ⊢ max 0 (max (gp k i - nr a k) (nr a k - gq k i)) ≤ |x - nr a k| -/ exact max_le (by simp) (max_le this.1 this.2)
  have b (r) (hr : r<nw) : l*lo2 k i r+(1-l)*lo2 k j r ≤ w1 k r x ∧ w1 k r x ≤ l*hi2 k i r+(1-l)*hi2 k j r := by
    have := hw r hr; have := le_abs_self (wx r k); have := neg_le_abs (wx r k)
    --> this✝¹ : gx k 0 ≤ -|wx r k| ∧ |wx r k| ≤ gx k (gn k - 1);  this✝ : wx r k ≤ |wx r k|
    --> this : -wx r k ≤ |wx r k|
    have a := h (wa r) (ea_p _).le (wx r k) (by linarith) (by linarith)
    --> a : l * lo1 k (wa r) (wx r k) i + (1 - l) * lo1 k (wa r) (wx r k) j ≤ rexp (-(wa r * (x - wx r k) ^ 2)) ∧ rexp (-(wa r * (x - wx r k) ^ 2)) ≤ l * hi1 k (wa r) (wx r k) i + (1 - l) * hi1 k (wa r) (wx r k) j
    have b := h (wa r) (ea_p _).le (-wx r k) (by linarith) (by linarith)
    --> b : l * lo1 k (wa r) (-wx r k) i + (1 - l) * lo1 k (wa r) (-wx r k) j ≤ rexp (-(wa r * (x - -wx r k) ^ 2)) ∧ rexp (-(wa r * (x - -wx r k) ^ 2)) ≤ l * hi1 k (wa r) (-wx r k) i + (1 - l) * hi1 k (wa r) (-wx r k) j
    unfold lo2 hi2 w1; split_ifs <;> constructor <;> linarith
  have A := sum_le_sum fun r hr => mul_le_mul_of_nonneg_left (b r (mem_range.1 hr)).1 (hC r (mem_range.1 hr))
  --> A : ∑ i_1 ∈ range nw, C i_1 * (l * lo2 k i i_1 + (1 - l) * lo2 k j i_1) ≤ ∑ i ∈ range nw, C i * w1 k i x
  have B := sum_le_sum fun r hr => mul_le_mul_of_nonneg_left (b r (mem_range.1 hr)).2 (hC r (mem_range.1 hr))
  --> B : ∑ i ∈ range nw, C i * w1 k i x ≤ ∑ i_1 ∈ range nw, C i_1 * (l * hi2 k i i_1 + (1 - l) * hi2 k j i_1)
  simp only [mul_add, sum_add_distrib, mul_left_comm (C _), ← mul_sum] at A B
  --> A : l * ∑ i_1 ∈ range nw, C i_1 * lo2 k i i_1 + (1 - l) * ∑ i ∈ range nw, C i * lo2 k j i ≤ ∑ i ∈ range nw, C i * w1 k i x
  --> B : ∑ i ∈ range nw, C i * w1 k i x ≤ l * ∑ i_1 ∈ range nw, C i_1 * hi2 k i i_1 + (1 - l) * ∑ i ∈ range nw, C i * hi2 k j i
  have c {a b z : ℝ} (h : l*a+(1-l)*b ≤ z) : a≤z ∨ b≤z := by
    rcases le_total a b with k|k; left; nlinarith only [h,k,l1]; right; nlinarith only [h,k,l0]
  have d {a b z : ℝ} (h : z ≤ l*a+(1-l)*b) : z≤a ∨ z≤b := by simpa using c (a:= -a) (b:= -b) (z:= -z) (by linarith)
  exact ⟨(c A).elim (⟨i,ni.1,N ni,·⟩) (⟨j,nj.1,N nj,·⟩), (d B).elim (⟨i,ni.1,·⟩) (⟨j,nj.1,·⟩)⟩
lemma cap_le {r s : ℝ} (a : 0≤ s) (h : s≤ r) : vv 0 r ≤ cap s+0.00075*(1/r^2) := by
  have r0 := a.trans h
  --> r0 : 0 ≤ r
  have : 1/r ≤ 1/max s (3/1000)+0.00075*(1/r^2) := by
    rcases le_total s (3/1000) with k|k
    --> k : s ≤ 3 / 1000
    · rw [max_eq_right k, ← one_div_pow]; /-> ⊢ 1 / r ≤ 1 / (3 / 1000) + 75e-5 * (1 / r) ^ 2 -/ nlinarith [sq_nonneg (1/r-2000/3)]
    --> k : 3 / 1000 ≤ s
    · rw [max_eq_left k]; /-> ⊢ 1 / r ≤ 1 / s + 75e-5 * (1 / r ^ 2) -/ exact le_add_of_le_of_nonneg (one_div_le_one_div_of_le (by linarith) h) (by positivity)
  have e := mul_le_mul (exp_le_exp.2 (by linarith : -0.31*r ≤ -0.31*s)) this (by positivity) (exp_pos _).le
  --> e : rexp (-0.31 * r) * (1 / r) ≤ rexp (-0.31 * s) * (1 / max s (3 / 1000) + 75e-5 * (1 / r ^ 2))
  have f := mul_le_mul_of_nonneg_right (exp_le_one_iff.2 (by linarith : -0.31*s≤0)) (by positivity : 0≤0.00075*(1/r^2))
  --> f : rexp (-0.31 * s) * (75e-5 * (1 / r ^ 2)) ≤ 1 * (75e-5 * (1 / r ^ 2))
  rw [v0,cap,mu]; push_cast; /-> ⊢ rexp (-0.31 * r) / r ≤ rexp (-0.31 * s) / max s (3 / 1000) + 75e-5 * (1 / r ^ 2) -/ linear_combination e+f
lemma nz_p (a) : 0<nz a := by unfold nz; positivity
lemma cover (H : Win.Facts) (x : Space) : (1+eta)*∑ a ∈ range 4, nz a*(Yn a x-0.00075*(1/‖x-nuc a‖^2)) ≤ cz+∑ k ∈ range (nw*4), wc (k/4)*pr (W0+k) x ∧
    ∑ k ∈ range (nw*4), wc (k/4)/wa (k/4)*pr (W0+k) x ≤ dw := by
  have S (C : ℕ → ℝ) : ∑ k ∈ range (nw*4), C (k/4)*pr (W0+k) x = ∑ r ∈ range nw, C r*w1 0 r (x 0)*w1 1 r (x 1)*w1 2 r (x 2) := by
    have := sum_range_div_mod nw 4 fun r g => C r*pr (W0+(4*r+g)) x
    --> this : ∑ p ∈ range (nw * 4), C (p / 4) * pr (W0 + (4 * (p / 4) + p % 4)) x = ∑ i ∈ range nw, ∑ j ∈ range 4, C i * pr (W0 + (4 * i + j)) x
    simp only [Nat.div_add_mod] at this; rw [this]; refine sum_congr rfl fun r hr => ?_
    --> this : ∑ x_1 ∈ range (nw * 4), C (x_1 / 4) * pr (W0 + x_1) x = …;  r : ℕ;  hr : r ∈ range nw
    --> ⊢ ∑ j ∈ range 4, C r * pr (W0 + (4 * r + j)) x = C r * w1 0 r (x.ofLp 0) * w1 1 r (x.ofLp 1) * w1 2 r (x.ofLp 2)
    have h := (H.2.2.1 r (mem_range.1 hr)).2
    --> h : ∀ g < 4, ea (W0 + (4 * r + g)) = wa r ∧ ∀ k < 3, ec (W0 + (4 * r + g)) k = ch g ((k + 1) % 3) * wx r k
    simp (disch:=omega) only [sum_range_succ,sum_range_zero,pr,gs,cen,fun g hg => (h g hg).1,fun g hg => (h g hg).2]
    simp [nsq,ch,w1,mul_add (wa r),exp_add]; ring
  have c (r hr) := (H.2.2.1 r hr).1.le
  --> c : ∀ r < nw, 0 ≤ wc r
  have d (r hr) : 0≤wc r/wa r := div_nonneg (c r hr) (ea_p _).le
  have w (k r x) : 0≤w1 k r x := by unfold w1; /-> ⊢ 0 ≤ rexp (-(wa r * (x - wx r k) ^ 2)) + if k < 2 then rexp (-(wa r * (x - -wx r k) ^ 2)) else 0 -/ positivity
  have lo (k i r) : 0≤lo2 k i r := add_nonneg (lo1_n ..) (by split_ifs; exact lo1_n ..; /-> k i r : ℕ;  h✝ : ¬k < 2  ⊢ 0 ≤ 0 -/ rfl)
  have hi (k i r) : 0≤hi2 k i r := by unfold hi2 hi1; /-> ⊢ 0 ≤ rexp (wa r * max (gx k i - gp k i) (gq k i - gx k i) ^ 2 / 4 - wa r * (gx k i - wx r k) ^ 2) + if k < 2 then rexp (wa r * max (gx k i - gp k i) (gq k i - gx k i) ^ 2 / 4 - wa r * (gx k i - -wx r k) ^ 2) else 0 -/ positivity
  rw [S wc, S fun r => wc r/wa r]
  --> ⊢ … ≤ cz + ∑ r ∈ range nw, wc r * w1 0 r (x.ofLp 0) * w1 1 r (x.ofLp 1) * w1 2 r (x.ofLp 2) ∧ ∑ r ∈ range nw, wc r / wa r * w1 0 r (x.ofLp 0) * w1 1 r (x.ofLp 1) * w1 2 r (x.ofLp 2) ≤ dw
  constructor
  --> ⊢ (1 + eta) * ∑ a ∈ range 4, nz a * (Yn a x - 75e-5 * (1 / ‖x - nuc a‖ ^ 2)) ≤ cz + ∑ r ∈ range nw, wc r * w1 0 r (x.ofLp 0) * w1 1 r (x.ofLp 1) * w1 2 r (x.ofLp 2)
  · obtain ⟨i,i1,i2,i3⟩ := (axis H 0 (by omega) (x 0) _ fun r h => mul_nonneg (mul_nonneg (c r h) (w 1 r (x 1))) (w 2 r (x 2))).1
    --> i : ℕ;  i1 : i < gn 0;  i2 : ∀ a < 4, nrr 0 i a ≤ (x.ofLp 0 - nr a 0) ^ 2
    --> i3 : ∑ r ∈ range nw, wc r * w1 1 r (x.ofLp 1) * w1 2 r (x.ofLp 2) * lo2 0 i r ≤ ∑ r ∈ range nw, wc r * w1 1 r (x.ofLp 1) * w1 2 r (x.ofLp 2) * w1 0 r (x.ofLp 0)
    obtain ⟨j,j1,j2,j3⟩ := (axis H 1 (by omega) (x 1) _ fun r h => mul_nonneg (mul_nonneg (c r h) (lo 0 i r)) (w 2 r (x 2))).1
    --> j : ℕ;  j1 : j < gn 1;  j2 : ∀ a < 4, nrr 1 j a ≤ (x.ofLp 1 - nr a 1) ^ 2
    --> j3 : ∑ r ∈ range nw, wc r * lo2 0 i r * w1 2 r (x.ofLp 2) * lo2 1 j r ≤ ∑ r ∈ range nw, wc r * lo2 0 i r * w1 2 r (x.ofLp 2) * w1 1 r (x.ofLp 1)
    obtain ⟨l,l1,l2,l3⟩ := (axis H 2 (by omega) (x 2) _ fun r h => mul_nonneg (mul_nonneg (c r h) (lo 0 i r)) (lo 1 j r)).1
    --> l : ℕ;  l1 : l < gn 2;  l2 : ∀ a < 4, nrr 2 l a ≤ (x.ofLp 2 - nr a 2) ^ 2
    --> l3 : ∑ r ∈ range nw, wc r * lo2 0 i r * lo2 1 j r * lo2 2 l r ≤ ∑ r ∈ range nw, wc r * lo2 0 i r * lo2 1 j r * w1 2 r (x.ofLp 2)
    have := H.1.1
    --> this : 0 < eta
    refine le_trans ?_ ((H.2.2.2.1 i i1 j j1 l l1).1.trans ?_)
    --> ⊢ … ≤ (1 + eta) * ∑ a ∈ range 4, nz a * cap √(nrr 0 i a + nrr 1 j a + nrr 2 l a)
    · gcongr with a ha; /-> a : ℕ;  ha : a ∈ range 4  ⊢ 0 ≤ nz a -/ exact (nz_p a).le
      --> a : ℕ;  ha : a ∈ range 4
      --> ⊢ Yn a x - 75e-5 * (1 / ‖x - nuc a‖ ^ 2) ≤ cap √(nrr 0 i a + nrr 1 j a + nrr 2 l a)
      rw [mem_range] at ha
      --> ha : a < 4
      exact sub_le_iff_le_add.2 (cap_le (sqrt_nonneg _) (sqrt_le_iff.2 ⟨norm_nonneg _, by rw [nsq]; /-> ⊢ nrr 0 i a + nrr 1 j a + nrr 2 l a ≤ (x.ofLp 0 - (nuc a).ofLp 0) ^ 2 + (x.ofLp 1 - (nuc a).ofLp 1) ^ 2 + (x.ofLp 2 - (nuc a).ofLp 2) ^ 2 -/ exact add_le_add (add_le_add (i2 a ha) (j2 a ha)) (l2 a ha)⟩))
    --> ⊢ cz + ∑ r ∈ range nw, lo3 i j r * lo2 2 l r ≤ …
    simp only [lo3,mul_right_comm] at i3 j3 l3 ⊢; linarith
  --> ⊢ ∑ r ∈ range nw, wc r / wa r * w1 0 r (x.ofLp 0) * w1 1 r (x.ofLp 1) * w1 2 r (x.ofLp 2) ≤ dw
  · obtain ⟨i,i1,i3⟩ := (axis H 0 (by omega) (x 0) _ fun r h => mul_nonneg (mul_nonneg (d r h) (w 1 r (x 1))) (w 2 r (x 2))).2
    --> i : ℕ;  i1 : i < gn 0
    --> i3 : ∑ r ∈ range nw, wc r / wa r * w1 1 r (x.ofLp 1) * w1 2 r (x.ofLp 2) * w1 0 r (x.ofLp 0) ≤ ∑ r ∈ range nw, wc r / wa r * w1 1 r (x.ofLp 1) * w1 2 r (x.ofLp 2) * hi2 0 i r
    obtain ⟨j,j1,j3⟩ := (axis H 1 (by omega) (x 1) _ fun r h => mul_nonneg (mul_nonneg (d r h) (hi 0 i r)) (w 2 r (x 2))).2
    --> j : ℕ;  j1 : j < gn 1
    --> j3 : ∑ r ∈ range nw, wc r / wa r * hi2 0 i r * w1 2 r (x.ofLp 2) * w1 1 r (x.ofLp 1) ≤ ∑ r ∈ range nw, wc r / wa r * hi2 0 i r * w1 2 r (x.ofLp 2) * hi2 1 j r
    obtain ⟨l,l1,l3⟩ := (axis H 2 (by omega) (x 2) _ fun r h => mul_nonneg (mul_nonneg (d r h) (hi 0 i r)) (hi 1 j r)).2
    --> l : ℕ;  l1 : l < gn 2
    --> l3 : ∑ r ∈ range nw, wc r / wa r * hi2 0 i r * hi2 1 j r * w1 2 r (x.ofLp 2) ≤ ∑ r ∈ range nw, wc r / wa r * hi2 0 i r * hi2 1 j r * hi2 2 l r
    refine le_trans ?_ (H.2.2.2.1 i i1 j j1 l l1).2
    --> ⊢ … ≤ ∑ r ∈ range nw, hi3 i j r * hi2 2 l r
    simp only [hi3,mul_right_comm] at i3 j3 l3 ⊢; linarith
lemma poin {u} (hu : Trial u) (i) : ∫ x, pr i x*u x^2 ≤ 1/ea i/2*(∫ x, pr i x*gradSq u x)+(∫ x, pr i x*u x)^2/√(π/ea i)^3 := by
  have a := ea_p i
  --> a : 0 < ea i
  have := gaussian_poincare a (cen i) 1 hu
  --> this : (2 * ea i * ↑1 * ∫ (x : Space), rexp (-ea i * ‖x - cen i‖ ^ 2) * u x ^ 2) - ∑ m ∈ shellsBelow 1, 2 * ea i * (↑1 - ↑(m 0) - ↑(m 1) - ↑(m 2)) * (∫ (x : Space), oscillatorState (fun x => ea i) (cen i) m x * rexp (-(ea i / 2) * ‖x - cen i‖ ^ 2) * u x) ^ 2 ≤ ∫ (x : Space), rexp (-ea i * ‖x - cen i‖ ^ 2) * gradSq u x
  have e (x) : oscillatorState (fun _ => ea i) (cen i) ![0,0,0] x*exp (-(ea i/2)*‖x-cen i‖^2)*u x = √(√(ea i/π))^3*(pr i x*u x) := by
    have : pr i x = exp (-(ea i/2)*‖x-cen i‖^2)^2 := by rw [pow_two (exp _), ← exp_add, pr, gs]; congr 1; /-> ⊢ -ea i * ‖x - cen i‖ ^ 2 = -(ea i / 2) * ‖x - cen i‖ ^ 2 + -(ea i / 2) * ‖x - cen i‖ ^ 2 -/ ring
    rw [this]; simp [oscillatorState,oscillatorMode,Fin.prod_univ_three,nsq,mul_add,exp_add]; ring
  --> e : ∀ (x : Space), oscillatorState (fun x => ea i) (cen i) ![0, 0, 0] x * rexp (-(ea i / 2) * ‖x - cen i‖ ^ 2) * u x = √√(ea i / π) ^ 3 * (pr i x * u x)
  simp only [sum_shellsBelow, sum_range_one, Nat.sub_zero, e, integral_const_mul] at this
  --> this : … - 2 * ea i * (↑1 - ↑(![0, 0, 0] 0) - ↑(![0, 0, 0] 1) - ↑(![0, 0, 0] 2)) * (√√(ea i / π) ^ 3 * ∫ (a : Space), pr i a * u a) ^ 2 ≤ …
  rw [mul_pow, pow_right_comm, sq_sqrt (sqrt_nonneg _), ← inv_div π, sqrt_inv] at this
  --> this : … - … * ((√(π / ea i))⁻¹ ^ 3 * (∫ (a : Space), pr i a * u a) ^ 2) ≤ …
  simp only [Matrix.cons_val, Nat.cast_zero, Nat.cast_one] at this
  --> this : (2 * ea i * 1 * …) - 2 * ea i * (1 - 0 - 0 - 0) * … ≤ …
  refine le_of_mul_le_mul_left ?_ (by positivity : 0<2*ea i)
  --> ⊢ 2 * ea i * ∫ (x : Space), pr i x * u x ^ 2 ≤ 2 * ea i * (… + …)
  rw [mul_add, ← mul_assoc, show 2*ea i*(1/ea i/2)=1 by field_simp]
  --> ⊢ … ≤ (1 * ∫ (x : Space), pr i x * gradSq u x) + 2 * ea i * ((∫ (x : Space), pr i x * u x) ^ 2 / √(π / ea i) ^ 3)
  simp only [pr,gs] at this ⊢; /-> this : … - 2 * ea i * (1 - 0 - 0 - 0) * ((√(π / ea i))⁻¹ ^ 3 * (∫ (a : Space), rexp (-ea i * ‖a - cen i‖ ^ 2) * u a) ^ 2) ≤ …  ⊢ 2 * ea i * ∫ (x : Space), rexp (-ea i * ‖x - cen i‖ ^ 2) * u x ^ 2 ≤ (1 * ∫ (x : Space), rexp (-ea i * ‖x - cen i‖ ^ 2) * gradSq u x) + 2 * ea i * ((∫ (x : Space), rexp (-ea i * ‖x - cen i‖ ^ 2) * u x) ^ 2 / √(π / ea i) ^ 3) -/ linear_combination this
lemma windows (H : Win.Facts) {u} (hu : Trial u) : (1+eta)*∑ a ∈ range 4, nz a*∫ x, Yn a x*(u x*u x) ≤ (1-th)*TT u u+cz*(∫ x, u x*u x)+∑ k ∈ range (nw*4), (∫ x, pr (W0+k) x*u x)^2/wmi k := by
  have gn (x) : 0≤gradSq u x := by unfold gradSq; /-> ⊢ 0 ≤ ∑ k, pd (unit k) u x ^ 2 -/ positivity
  have ha (a) : ∫ x, 1/‖x-nuc a‖^2*u x^2 ≤ 4*∫ x, gradSq u x := by
    obtain ⟨F,hF⟩ := hu.exists_approximates
    --> F : ℕ → Space → ℝ;  hF : Approximates F u
    exact le_of_tendsto_of_tendsto' (hF.value.sq.integral_mul (by fun_prop)) (hF.gradSq.integral.const_mul 4) fun n => hardy (hF.test n) _
  have A : ∫ x, (1+eta)*∑ a ∈ range 4, nz a*(Yn a x*u x^2-0.00075*(1/‖x-nuc a‖^2*u x^2)) ≤ ∫ x, cz*u x^2+∑ k ∈ range (nw*4), wc (k/4)*(pr (W0+k) x*u x^2) :=
    integral_mono (by fun_prop) (by fun_prop) fun x => by simpa only [mul_assoc,sum_mul,sub_mul,add_mul cz] using mul_le_mul_of_nonneg_right (cover H x).1 (sq_nonneg (u x))
  have B : ∫ x, ∑ k ∈ range (nw*4), wc (k/4)/wa (k/4)*(pr (W0+k) x*gradSq u x) ≤ ∫ x, dw*gradSq u x :=
    integral_mono (by fun_prop) (by fun_prop) fun x => by simpa only [mul_assoc,sum_mul] using mul_le_mul_of_nonneg_right (cover H x).2 (gn x)
  simp (disch:=fun_prop) only [integral_add,integral_sub,integral_finsetSum,integral_const_mul] at A B
  --> A : (1 + eta) * ∑ x ∈ range 4, nz x * ((∫ (a : Space), Yn x a * u a ^ 2) - 75e-5 * ∫ (a : Space), 1 / ‖a - nuc x‖ ^ 2 * u a ^ 2) ≤ (cz * ∫ (a : Space), u a ^ 2) + ∑ x ∈ range (nw * 4), wc (x / 4) * ∫ (a : Space), pr (W0 + x) a * u a ^ 2
  --> B : ∑ x ∈ range (nw * 4), wc (x / 4) / wa (x / 4) * ∫ (a : Space), pr (W0 + x) a * gradSq u a ≤ dw * ∫ (a : Space), gradSq u a
  have C : ∑ k ∈ range (nw*4), wc (k/4)*∫ x, pr (W0+k) x*u x^2 ≤ ∑ k ∈ range (nw*4), ((wc (k/4)/wa (k/4)*∫ x, pr (W0+k) x*gradSq u x)/2+(∫ x, pr (W0+k) x*u x)^2/wmi k) := sum_le_sum fun k hk => by
    --> k : ℕ;  hk : k ∈ range (nw * 4)
    --> ⊢ wc (k / 4) * ∫ (x : Space), pr (W0 + k) x * u x ^ 2 ≤ (wc (k / 4) / wa (k / 4) * ∫ (x : Space), pr (W0 + k) x * gradSq u x) / 2 + …
    have h := H.2.2.1 (k/4) (by rw [mem_range] at hk; /-> hk : k < nw * 4  ⊢ k / 4 < nw -/ omega)
    --> h : 0 < wc (k / 4) ∧ ∀ g < 4, ea (W0 + (4 * (k / 4) + g)) = wa (k / 4) ∧ ∀ k_1 < 3, ec (W0 + (4 * (k / 4) + g)) k_1 = ch g ((k_1 + 1) % 3) * wx (k / 4) k_1
    rw [← (h.2 (k%4) (by omega)).1, Nat.div_add_mod, wmi, div_div_eq_mul_div]
    --> ⊢ … ≤ (wc (k / 4) / ea (W0 + k) * …) / 2 + … * wc (k / 4) / √(π / ea (W0 + k)) ^ 3
    linear_combination mul_le_mul_of_nonneg_left (poin hu (W0+k)) h.1.le
  rw [sum_add_distrib, ← sum_div] at C
  --> C : … ≤ (∑ i ∈ range (nw * 4), wc (i / 4) / wa (i / 4) * ∫ (x : Space), pr (W0 + i) x * gradSq u x) / 2 + ∑ x ∈ range (nw * 4), (∫ (x_1 : Space), pr (W0 + x) x_1 * u x_1) ^ 2 / wmi x
  have D := mul_le_mul_of_nonneg_right H.1.2.2 (integral_nonneg (μ:=volume) (f:=gradSq u) gn)
  --> D : (dw + (1 + eta) * 48e-3) * ∫ (x : Space), gradSq u x ≤ (1 - th) * ∫ (x : Space), gradSq u x
  have E := mul_le_mul_of_nonneg_left (sum_le_sum (s:=range 4) fun a _ => mul_le_mul_of_nonneg_left (ha a) (nz_p a).le) (by linarith [H.1.1] : 0≤1+eta)
  --> E : (1 + eta) * ∑ i ∈ range 4, nz i * ∫ (x : Space), 1 / ‖x - nuc i‖ ^ 2 * u x ^ 2 ≤ (1 + eta) * ∑ i ∈ range 4, nz i * (4 * ∫ (x : Space), gradSq u x)
  rw [TT, form₁_self (by fun_prop) hu]
  --> ⊢ … ≤ ((1 - th) * ((∫ (x : Space), gradSq u x) / 2 + ∫ (x : Space), 0 * u x ^ 2) + cz * ∫ (x : Space), u x * u x) + …
  simp only [← sq, zero_mul, integral_zero, sum_range_succ, sum_range_zero, show nz 0=5 by simp [nz], show nz 1=1 by simp [nz], show nz 2=1 by simp [nz], show nz 3=1 by simp [nz]] at A E ⊢
  --> A : (1 + eta) * (0 + 5 * ((∫ (a : Space), Yn 0 a * u a ^ 2) - 75e-5 * ∫ (a : Space), 1 / ‖a - nuc 0‖ ^ 2 * u a ^ 2) + 1 * ((∫ (a : Space), Yn 1 a * u a ^ 2) - 75e-5 * ∫ (a : Space), 1 / ‖a - nuc 1‖ ^ 2 * u a ^ 2) + 1 * ((∫ (a : Space), Yn 2 a * u a ^ 2) - 75e-5 * ∫ (a : Space), 1 / ‖a - nuc 2‖ ^ 2 * u a ^ 2) + 1 * ((∫ (a : Space), Yn 3 a * u a ^ 2) - 75e-5 * ∫ (a : Space), 1 / ‖a - nuc 3‖ ^ 2 * u a ^ 2)) ≤ …
  --> E : (1 + eta) * ((((0 + 5 * ∫ (x : Space), 1 / ‖x - nuc 0‖ ^ 2 * u x ^ 2) + 1 * ∫ (x : Space), 1 / ‖x - nuc 1‖ ^ 2 * u x ^ 2) + 1 * ∫ (x : Space), 1 / ‖x - nuc 2‖ ^ 2 * u x ^ 2) + 1 * ∫ (x : Space), 1 / ‖x - nuc 3‖ ^ 2 * u x ^ 2) ≤ (1 + eta) * (0 + 5 * (4 * ∫ (x : Space), gradSq u x) + 1 * (4 * ∫ (x : Space), gradSq u x) + 1 * (4 * ∫ (x : Space), gradSq u x) + 1 * (4 * ∫ (x : Space), gradSq u x))
  --> ⊢ (1 + eta) * ((((0 + 5 * ∫ (x : Space), Yn 0 x * u x ^ 2) + 1 * ∫ (x : Space), Yn 1 x * u x ^ 2) + 1 * ∫ (x : Space), Yn 2 x * u x ^ 2) + 1 * ∫ (x : Space), Yn 3 x * u x ^ 2) ≤ ((1 - th) * ((∫ (x : Space), gradSq u x) / 2 + 0) + cz * ∫ (x : Space), u x ^ 2) + …
  linarith
end B
end
end

-- Module Grn
section
noncomputable section
namespace B
open QM Real Numerics Filter Topology Set
def rho (s r : ℝ) := exp (-r/s)/√(π*s)^3
def rho' (s r : ℝ) := rho s r*(r/s-3/2)/s
variable {s m : ℝ} {v : Space → ℝ}
lemma rho_d (hs : 0<s) (r) : HasDerivAt (rho · r) (rho' s r) s := by
  have h : 0<π*s := by positivity
  refine (((hasDerivAt_const s (-r)).fun_div (hasDerivAt_id' s) hs.ne').exp.fun_div ((((hasDerivAt_id' s).const_mul π).sqrt h.ne').fun_pow 3) (by positivity)).congr_deriv ?_
  --> ⊢ (rexp (-r / s) * ((0 * s - -r * 1) / s ^ 2) * √(π * s) ^ 3 - rexp (-r / s) * (↑3 * √(π * s) ^ (3 - 1) * (π * 1 / (2 * √(π * s))))) / (√(π * s) ^ 3) ^ 2 = rho' s r
  have e := sq_sqrt h.le; have p := sqrt_pos.2 h
  --> e : √(π * s) ^ 2 = π * s;  p : 0 < √(π * s)
  unfold rho' rho; generalize √(π*s) = y at *
  --> y : ℝ;  e : y ^ 2 = π * s;  p : 0 < y
  --> ⊢ (… * y ^ 3 - rexp (-r / s) * (↑3 * y ^ (3 - 1) * (π * 1 / (2 * y)))) / (y ^ 3) ^ 2 = rexp (-r / s) / y ^ 3 * (r / s - 3 / 2) / s
  norm_num; field_simp; /-> ⊢ r * y ^ 2 * 2 - s ^ 2 * 3 * π = y ^ 2 * (r * 2 - s * 3) -/ grind
def rg (s : ℝ) (c x : Space) := rho s (‖x-c‖^2)
lemma rg_e (s c) : rg s c = fun x => 1/√(π*s)^3*gs (1/s) c x := by
  ext x; unfold rg rho gs; /-> x : Space  ⊢ rexp (-‖x - c‖ ^ 2 / s) / √(π * s) ^ 3 = 1 / √(π * s) ^ 3 * rexp (-(1 / s) * ‖x - c‖ ^ 2) -/ ring_nf
lemma rg_t (hs : 0<s) (c) : Trial (rg s c) := by rw [rg_e]; exact (GS.base (by positivity) _ _).trial
lemma rg_1 (hs : 0<s) (c) : ∫ x, ‖rg s c x‖ = 1 := by
  have this (x) : ‖rg s c x‖ = rg s c x := norm_of_nonneg (by unfold rg rho; /-> x : Space  ⊢ 0 ≤ rexp (-‖x - c‖ ^ 2 / s) / √(π * s) ^ 3 -/ positivity)
  simp only [this]; rw [rg_e, integral_const_mul, gs_int (by positivity)]; /-> ⊢ 1 / √(π * s) ^ 3 * √(π / (1 / s)) ^ 3 = 1 -/ field_simp
lemma rg_ov {t} (hs : 0<s) (ht : 0<t) (c d) : ∫ x, rg s c x*rg t d x = rho (s+t) (‖c-d‖^2) := by
  simp only [rg_e, mul_mul_mul_comm _ (gs _ _ _), integral_const_mul]
  rw [gs_ov (by positivity) (by positivity), show π/(1/s+1/t) = (π*s)*(π*t)/(π*(s+t)) by field_simp; ring, sqrt_div (by positivity), sqrt_mul (x:=π*s) (by positivity), gs, rho,
    show 1/s*(1/t)/(1/s+1/t) = 1/(s+t) by field_simp; ring]
  field_simp
lemma rg_pd (s c k) : pd (QM.unit k) (rg s c) = fun x => (-2/s)*((x k-c k)*rg s c x) := by
  ext x
  --> x : Space  ⊢ pd (QM.unit k) (rg s c) x = -2 / s * ((x.ofLp k - c.ofLp k) * rg s c x)
  have d : DifferentiableAt ℝ (fun y : Space => ‖y-c‖^2) x := DifferentiableAt.norm_sq ℝ (by fun_prop)
  refine (pd_comp (p:=rho s) ((((hasDerivAt_id' _).fun_neg.div_const s).exp).div_const _) d).trans ?_
  --> ⊢ rexp (-‖x - c‖ ^ 2 / s) * (-1 / s) / √(π * s) ^ 3 * pd (QM.unit k) (fun y => ‖y - c‖ ^ 2) x = …
  rw [pd_norm_sq, rg, rho]; /-> ⊢ … * (2 * (x.ofLp k - c.ofLp k)) = -2 / s * ((x.ofLp k - c.ofLp k) * (rexp (-‖x - c‖ ^ 2 / s) / √(π * s) ^ 3)) -/ ring
def AA (m : ℝ) (f g : Space → ℝ) := form₁ (fun _ => m^2/2) f g
def hk (m s r : ℝ) := m^2/4*rho s r-rho' s r
lemma AA_rg (hs : 0<s) (c) (hv : Trial v) : AA m (rg s c) v = 2*∫ x, hk m s (‖x-c‖^2)*v x := by
  have t := rg_t hs c
  --> t : Trial (rg s c)
  have e (k) : ∫ x, pd (QM.unit k) (rg s c) x*pd (QM.unit k) v x = ∫ x, (2/s-4/s^2*(x k-c k)^2)*rg s c x*v x := by
    rw [by_parts (by rw [rg_pd]; fun_prop) hv, ← integral_neg]; congr 1; ext x
    --> x : Space  ⊢ -(pd (QM.unit k) (pd (QM.unit k) (rg s c)) x * v x) = …
    have d : DifferentiableAt ℝ (fun y : Space => ‖y-c‖^2) x := DifferentiableAt.norm_sq ℝ (by fun_prop)
    have d : DifferentiableAt ℝ (rg s c) x := by rw [rg_e]; /-> ⊢ DifferentiableAt ℝ (fun x => 1 / √(π * s) ^ 3 * gs (1 / s) c x) x -/ exact (d.const_mul _).exp.const_mul _
    rw [rg_pd, pd_const_mul, pd_mul (by fun_prop) d, rg_pd, pd_sub (by fun_prop) (by fun_prop), pd_coord, pd_const]
    --> ⊢ -(-2 / s * (((if k = k then 1 else 0) - 0) * rg s c x + (x.ofLp k - c.ofLp k) * (fun x => -2 / s * ((x.ofLp k - c.ofLp k) * rg s c x)) x) * v x) = …
    simp [QM.unit]; /-> ⊢ -(-2 / s * (rg s c x + (x.ofLp k - c.ofLp k) * (-2 / s * ((x.ofLp k - c.ofLp k) * rg s c x))) * v x) = … -/ ring
  rw [AA, form₁_eq (by fun_prop) t hv]
  --> ⊢ ∑ k, (∫ (x : Space), pd (QM.unit k) (rg s c) x * pd (QM.unit k) v x) / 2 + ∫ (x : Space), m ^ 2 / 2 * (rg s c x * v x) = …
  simp only [e, Fin.sum_univ_three, ← integral_div, ← integral_const_mul]
  --> ⊢ (((∫ (a : Space), (2 / s - 4 / s ^ 2 * (a.ofLp 0 - c.ofLp 0) ^ 2) * rg s c a * v a / 2) + ∫ (a : Space), (2 / s - 4 / s ^ 2 * (a.ofLp 1 - c.ofLp 1) ^ 2) * rg s c a * v a / 2) + ∫ (a : Space), (2 / s - 4 / s ^ 2 * (a.ofLp 2 - c.ofLp 2) ^ 2) * rg s c a * v a / 2) + … = ∫ (a : Space), 2 * (hk m s (‖a - c‖ ^ 2) * v a)
  rw [← integral_add (by fun_prop) (by fun_prop), ← integral_add (by fun_prop) (by fun_prop), ← integral_add (by fun_prop) (by fun_prop)]
  --> ⊢ ∫ (a : Space), … + … + … + m ^ 2 / 2 * (rg s c a * v a) = …
  congr 1; ext x; simp only [hk,rho',rg,nsq]; /-> x : Space  ⊢ (long) -/ ring
lemma hk_b (m) (hs : 0<s) : ∃ C, ∀ t ≥ s, ∀ r ≥ 0, ‖rho t r‖ ≤ C ∧ ‖hk m t r‖ ≤ C := by
  refine ⟨(1+m^2/4+3/s)/√(π*s)^3, fun t ht r hr => ?_⟩
  --> t : ℝ;  ht : t ≥ s;  r : ℝ;  hr : r ≥ 0
  --> ⊢ ‖rho t r‖ ≤ (1 + m ^ 2 / 4 + 3 / s) / √(π * s) ^ 3 ∧ ‖hk m t r‖ ≤ (1 + m ^ 2 / 4 + 3 / s) / √(π * s) ^ 3
  have t0 := hs.trans_le ht
  --> t0 : 0 < t
  have y : 0≤r/t := by positivity
  have a : exp (-r/t) ≤ 1 := exp_le_one_iff.2 (by rw [neg_div]; /-> ⊢ -(r / t) ≤ 0 -/ linarith)
  have b : exp (-r/t)*(r/t) ≤ 1 := by
    rw [neg_div, exp_neg, inv_mul_le_one₀ (exp_pos _)]; /-> ⊢ r / t ≤ rexp (r / t) -/ linarith [add_one_le_exp (r/t)]
  have p := exp_pos (-r/t)
  --> p : 0 < rexp (-r / t)
  have c : |exp (-r/t)*(r/t-3/2)| ≤ 3 := abs_le.2 ⟨by nlinarith, by linarith⟩
  have : 0≤3/s := by positivity
  constructor
  --> ⊢ ‖rho t r‖ ≤ (1 + m ^ 2 / 4 + 3 / s) / √(π * s) ^ 3
  · rw [rho, norm_of_nonneg (by positivity)]; gcongr; /-> ⊢ rexp (-r / t) ≤ 1 + m ^ 2 / 4 + 3 / s -/ nlinarith [sq_nonneg m]
  --> ⊢ ‖hk m t r‖ ≤ (1 + m ^ 2 / 4 + 3 / s) / √(π * s) ^ 3
  rw [show hk m t r = (m^2/4*exp (-r/t)-exp (-r/t)*(r/t-3/2)/t)/√(π*t)^3 by unfold hk rho' rho; ring, norm_div, norm_of_nonneg (r:=_^3) (by positivity)]
  --> ⊢ ‖m ^ 2 / 4 * rexp (-r / t) - rexp (-r / t) * (r / t - 3 / 2) / t‖ / √(π * t) ^ 3 ≤ …
  gcongr
  --> ⊢ ‖m ^ 2 / 4 * rexp (-r / t) - rexp (-r / t) * (r / t - 3 / 2) / t‖ ≤ 1 + m ^ 2 / 4 + 3 / s
  refine (norm_sub_le _ _).trans (add_le_add ?_ ?_)
  --> ⊢ ‖m ^ 2 / 4 * rexp (-r / t)‖ ≤ 1 + m ^ 2 / 4
  · rw [norm_of_nonneg (by positivity)]; /-> ⊢ m ^ 2 / 4 * rexp (-r / t) ≤ 1 + m ^ 2 / 4 -/ nlinarith [sq_nonneg m]
  --> ⊢ ‖rexp (-r / t) * (r / t - 3 / 2) / t‖ ≤ 3 / s
  · rw [norm_div, norm_of_nonneg t0.le]; gcongr; /-> ⊢ ‖rexp (-r / t) * (r / t - 3 / 2)‖ ≤ 3 -/ exact c
lemma ib {f : Space → ℝ} {C} (h : ∀ x, ‖f x‖ ≤ C) (hv : Trial v) : ‖∫ x, f x*v x‖ ≤ C*∫ x, ‖v x‖ := by
  rw [← integral_const_mul]
  --> ⊢ ‖∫ (x : Space), f x * v x‖ ≤ ∫ (a : Space), C * ‖v a‖
  exact norm_integral_le_of_norm_le ((Integrable.norm (by fun_prop)).const_mul _) (.of_forall fun x => by rw [norm_mul]; gcongr; /-> x : Space  ⊢ ‖f x‖ ≤ C -/ exact h x)
def wgt (m t : ℝ) := exp (-(m^2/4)*t)
lemma wt_i (hm : 0 < m) : IntegrableOn (wgt m) (Ioi 0) := exp_neg_integrableOn_Ioi 0 (by positivity)
@[fun_prop] def BM {X} [MeasurableSpace X] (f : X → ℝ) := Measurable f ∧ ∃ C, ∀ x, ‖f x‖ ≤ C
section
variable {X : Type} [MeasurableSpace X] {f g : X → ℝ}
@[fun_prop] lemma BM.const (c : ℝ) : BM fun _ : X => c := ⟨by fun_prop, _, fun _ => le_rfl⟩
@[fun_prop] lemma BM.add (a : BM f) (b : BM g) : BM fun x => f x+g x := ⟨a.1.add b.1, _, fun x => norm_add_le_of_le (a.2.choose_spec x) (b.2.choose_spec x)⟩
@[fun_prop] lemma BM.mul (a : BM f) (b : BM g) : BM fun x => f x*g x := ⟨a.1.mul b.1, _, fun x => norm_mul_le_of_le (a.2.choose_spec x) (b.2.choose_spec x)⟩
lemma BM.sum {ι} (s : Finset ι) {f : ι → X → ℝ} (h : ∀ i, BM (f i)) : BM fun x => ∑ i ∈ s, f i x := …  -- left out, as it's much like another proof
lemma AA_bm (m) (hs : 0<s) (c) {a : X → ℝ} (ha : Measurable a) {v : X → Space → ℝ} (hv : ∀ x, Trial (v x)) (mv : Measurable fun z : X×Space => v z.1 z.2) {D} (hD : ∀ x, ∫ y, ‖v x y‖ = D) :
    BM fun x => AA m (rg (s+|a x|) c) (v x) := by
  simp only [fun x => AA_rg (m:=m) (by positivity : 0<s+|a x|) c (hv x)]
  --> ⊢ BM fun x => 2 * ∫ (x_1 : Space), hk m (s + |a x|) (‖x_1 - c‖ ^ 2) * v x x_1
  obtain ⟨C,h⟩ := hk_b m hs
  --> C : ℝ;  h : ∀ t ≥ s, ∀ r ≥ 0, ‖rho t r‖ ≤ C ∧ ‖hk m t r‖ ≤ C
  refine (BM.const 2).mul ⟨(StronglyMeasurable.integral_prod_right (Measurable.stronglyMeasurable ?_)).measurable, C*D, fun x => hD x ▸ ib (fun y => (h _ (by simp) _ (by positivity)).2) (hv x)⟩
  --> ⊢ Measurable (Function.uncurry fun x x_1 => hk m (s + |a x|) (‖x_1 - c‖ ^ 2) * v x x_1)
  exact Measurable.mul (f:=fun z : X×Space => hk m (s+|a z.1|) (‖z.2-c‖^2)) (by unfold hk rho' rho; fun_prop) mv
end
def Av (m : ℝ) (f : ℝ → ℝ) (a : ℝ) := IntegrableOn (fun t => wgt m t*f t) (Ioi 0) ∧ ∫ t in Ioi 0, wgt m t*f t = a
lemma Av.add {f g a b} (h : Av m f a) (k : Av m g b) : Av m (fun t => f t+g t) (a+b) := by
  simp only [Av, mul_add]; /-> ⊢ IntegrableOn (fun t => wgt m t * f t + wgt m t * g t) (Ioi 0) volume ∧ ∫ (t : ℝ) in Ioi 0, wgt m t * f t + wgt m t * g t = a + b -/ exact ⟨h.1.add k.1, by rw [integral_add h.1 k.1, h.2, k.2]⟩
lemma Av.cm {f a} (h : Av m f a) (c) : Av m (fun t => c*f t) (c*a) := by
  simp only [Av, mul_left_comm _ c]; /-> ⊢ IntegrableOn (fun t => c * (wgt m t * f t)) (Ioi 0) volume ∧ ∫ (t : ℝ) in Ioi 0, c * (wgt m t * f t) = c * a -/ exact ⟨h.1.const_mul c, by rw [integral_const_mul, h.2]⟩
lemma Av.sum {ι} (s : Finset ι) {f : ι → ℝ → ℝ} {a : ι → ℝ} (h : ∀ i, Av m (f i) (a i)) : Av m (fun t => ∑ i ∈ s, f i t) (∑ i ∈ s, a i) := by
  simp only [Av, Finset.mul_sum]; /-> ⊢ IntegrableOn (fun t => ∑ i ∈ s, wgt m t * f i t) (Ioi 0) volume ∧ ∫ (t : ℝ) in Ioi 0, ∑ i ∈ s, wgt m t * f i t = ∑ i ∈ s, a i -/ exact ⟨integrable_finsetSum _ fun i _ => (h i).1, by rw [integral_finsetSum _ fun i _ => (h i).1]; /-> ⊢ ∑ i ∈ s, ∫ (a : ℝ) in Ioi 0, wgt m a * f i a = ∑ i ∈ s, a i -/ simp only [(h _).2]⟩
lemma Av.const (hm : 0 < m) (c) : Av m (fun _ => c) (4/m^2*c) := ⟨(wt_i hm).mul_const c, by
  --> ⊢ ∫ (t : ℝ) in Ioi 0, wgt m t * (fun x => c) t = 4 / m ^ 2 * c
  rw [integral_mul_const]; unfold wgt; rw [integral_exp_mul_Ioi (by nlinarith)]; /-> ⊢ -rexp (-(m ^ 2 / 4) * 0) / -(m ^ 2 / 4) * c = 4 / m ^ 2 * c -/ simp⟩
lemma heat (hm : 0 < m) (hs : 0<s) (c) (hv : Trial v) : Av m (fun t => AA m (rg (s+|t|) c) v) (2*∫ x, rg s c x*v x) := by
  obtain ⟨b,D,hD⟩ := AA_bm m hs c measurable_id (fun _ : ℝ => hv) (hv.rapid.measurable.comp measurable_snd) (fun _ => rfl)
  --> b : Measurable fun x => AA m (rg (s + |id x|) c) v;  D : ℝ
  --> hD : ∀ (x : ℝ), ‖(fun x => AA m (rg (s + |id x|) c) v) x‖ ≤ D
  have I := (wt_i hm).mul_bdd b.aestronglyMeasurable (.of_forall hD)
  --> I : Integrable (fun x => wgt m x * AA m (rg (s + |id x|) c) v) (volume.restrict (Ioi 0))
  refine ⟨I, ?_⟩
  --> ⊢ ∫ (t : ℝ) in Ioi 0, wgt m t * (fun t => AA m (rg (s + |t|) c) v) t = 2 * ∫ (x : Space), rg s c x * v x
  obtain ⟨C,h⟩ := hk_b 0 (half_pos hs)
  --> C : ℝ;  h : ∀ t ≥ s / 2, ∀ r ≥ 0, ‖rho t r‖ ≤ C ∧ ‖hk 0 t r‖ ≤ C
  have mv := hv.rapid.measurable
  --> mv : Measurable v
  rw [integral_Ioi_of_hasDerivAt_of_tendsto' (f:=fun t => -2*(wgt m t*∫ x, rg (s+t) c x*v x)) (m:= -2*0) (fun t (ht : 0≤t) => ?_) (by exact I) (.const_mul _ ?_)]
  --> ⊢ -2 * 0 - -2 * (wgt m 0 * ∫ (x : Space), rg (s + 0) c x * v x) = 2 * ∫ (x : Space), rg s c x * v x
  · simp [wgt]
  --> ⊢ Tendsto (fun t => wgt m t * ∫ (x : Space), rg (s + t) c x * v x) atTop (𝓝 0)
  · refine Tendsto.zero_mul_isBoundedUnder_le (tendsto_exp_atBot.comp (tendsto_id.const_mul_atTop_of_neg (by nlinarith))) ⟨C*∫ x, ‖v x‖, eventually_map.2 ?_⟩
    --> ⊢ ∀ᶠ (a : ℝ) in atTop, (fun x1 x2 => x1 ≤ x2) (((fun x => ‖x‖) ∘ fun t => ∫ (x : Space), rg (s + t) c x * v x) a) (C * ∫ (x : Space), ‖v x‖)
    filter_upwards [eventually_ge_atTop 0] with t ht
    --> t : ℝ;  ht : 0 ≤ t
    --> ⊢ ((fun x => ‖x‖) ∘ fun t => ∫ (x : Space), rg (s + t) c x * v x) t ≤ C * ∫ (x : Space), ‖v x‖
    exact ib (fun x => (h _ (by linarith) _ (by positivity)).1) hv
  --> t : ℝ;  ht : 0 ≤ t
  --> ⊢ HasDerivAt (fun t => -2 * (wgt m t * ∫ (x : Space), rg (s + t) c x * v x)) (wgt m t * …) t
  have p : 0<s+t := by positivity
  have T := rg_t p c
  --> T : Trial (rg (s + t) c)
  have i : Integrable fun x => rg (s+t) c x*v x := by fun_prop
  obtain ⟨j,d⟩ := hasDerivAt_integral_of_dominated_loc_of_deriv_le (F:=fun u x => rg u c x*v x) (F':=fun u x => rho' u (‖x-c‖^2)*v x) (bound:=fun x => C*‖v x‖) (Ioi_mem_nhds (by linarith : s/2<s+t))
    (.of_forall fun u => Measurable.aestronglyMeasurable (by unfold rg rho; fun_prop)) i (Measurable.aestronglyMeasurable (by unfold rho' rho; /-> ⊢ Measurable fun x => rexp (-‖x - c‖ ^ 2 / (s + t)) / √(π * (s + t)) ^ 3 * (‖x - c‖ ^ 2 / (s + t) - 3 / 2) / (s + t) * v x -/ fun_prop))
    (.of_forall fun x u hu => by rw [norm_mul]; gcongr; /-> x : Space;  u : ℝ;  hu : u ∈ Ioi (s / 2)  ⊢ ‖rho' u (‖x - c‖ ^ 2)‖ ≤ C -/ simpa [hk] using (h u (le_of_lt hu) (‖x-c‖^2) (by positivity)).2)
    ((Integrable.norm (by fun_prop)).const_mul _) (.of_forall fun x u hu => (rho_d ((half_pos hs).trans hu) _).mul_const _)
  --> j : Integrable (fun x => rho' (s + t) (‖x - c‖ ^ 2) * v x) volume
  --> d : HasDerivAt (fun n => ∫ (a : Space), rg n c a * v a) (∫ (a : Space), rho' (s + t) (‖a - c‖ ^ 2) * v a) (s + t)
  refine ((((hasDerivAt_id' t).const_mul _).exp.fun_mul (d.comp_const_add s t)).const_mul _).congr_deriv ?_
  --> ⊢ -2 * ((rexp (-(m ^ 2 / 4) * t) * (-(m ^ 2 / 4) * 1) * ∫ (a : Space), rg (s + t) c a * v a) + rexp (-(m ^ 2 / 4) * t) * ∫ (a : Space), rho' (s + t) (‖a - c‖ ^ 2) * v a) = wgt m t * …
  simp only [abs_of_nonneg ht, AA_rg p c hv, hk, sub_mul, mul_assoc]
  --> ⊢ -2 * (rexp (-(m ^ 2 / 4) * t) * (-(m ^ 2 / 4) * (1 * ∫ (a : Space), rg (s + t) c a * v a)) + …) = wgt m t * (2 * ∫ (x : Space), m ^ 2 / 4 * (rho (s + t) (‖x - c‖ ^ 2) * v x) - rho' (s + t) (‖x - c‖ ^ 2) * v x)
  rw [integral_sub (by exact i.const_mul _) j, integral_const_mul]; simp only [wgt,rg]; /-> ⊢ -2 * (rexp (-(m ^ 2 / 4) * t) * (-(m ^ 2 / 4) * (1 * ∫ (a : Space), rho (s + t) (‖a - c‖ ^ 2) * v a)) + …) = rexp (-(m ^ 2 / 4) * t) * (2 * ((m ^ 2 / 4 * ∫ (a : Space), rho (s + t) (‖a - c‖ ^ 2) * v a) - ∫ (a : Space), rho' (s + t) (‖a - c‖ ^ 2) * v a)) -/ ring
lemma gk_d (m d : ℝ) {x : ℝ} (hx : 0<x) : HasDerivAt (gk m d) (-2/√π*exp (-(m*x/2)^2)*exp (-d^2/x^2)/x^2) x := by
  have l := ((hasDerivAt_id' x).const_mul m).div_const 2
  --> l : HasDerivAt (fun x => m * x / 2) (m * 1 / 2) x
  unfold gk; split_ifs with h
  --> h : d = 0
  --> ⊢ HasDerivAt (fun x => 2 / √π * rexp (-(m * x / 2) ^ 2) / x - m * (1 + erf (-(m * x / 2)))) … x
  · refine ((((l.fun_pow 2).fun_neg.exp.const_mul _).fun_div (hasDerivAt_id' x) hx.ne').fun_sub ((((erf_d _).comp x l.fun_neg).const_add 1).const_mul m)).congr_deriv ?_
    --> ⊢ (2 / √π * (rexp (-(m * x / 2) ^ 2) * -(↑2 * (m * x / 2) ^ (2 - 1) * (m * 1 / 2))) * x - 2 / √π * rexp (-(m * x / 2) ^ 2) * 1) / x ^ 2 - m * (2 / √π * rexp (-(-(m * x / 2)) ^ 2) * -(m * 1 / 2)) = … / x ^ 2
    simp [h]; field_simp; /-> ⊢ -(m ^ 2 * x ^ 2) - 2 + m ^ 2 * x ^ 2 = -2 -/ ring
  --> h : ¬d = 0
  --> ⊢ HasDerivAt (fun x => (rexp (-(m * d)) * (1 + erf (d / x - m * x / 2)) - rexp (m * d) * (1 + erf (-d / x - m * x / 2))) / (2 * d)) … x
  have a (d : ℝ) := (((erf_d _).comp x (((hasDerivAt_const x d).fun_div (hasDerivAt_id' x) hx.ne').fun_sub l)).const_add 1)
  --> a : ∀ (d : ℝ), HasDerivAt (fun x => 1 + (erf ∘ fun i => d / i - m * i / 2) x) (2 / √π * rexp (-(d / x - m * x / 2) ^ 2) * ((0 * x - d * 1) / x ^ 2 - m * 1 / 2)) x
  refine ((((a d).const_mul _).fun_sub ((a (-d)).const_mul _)).div_const _).congr_deriv ?_
  --> ⊢ (rexp (-(m * d)) * (2 / √π * rexp (-(d / x - m * x / 2) ^ 2) * ((0 * x - d * 1) / x ^ 2 - m * 1 / 2)) - rexp (m * d) * (2 / √π * rexp (-(-d / x - m * x / 2) ^ 2) * ((0 * x - -d * 1) / x ^ 2 - m * 1 / 2))) / (2 * d) = … / x ^ 2
  have e (d : ℝ) : -(d/x-m*x/2)^2 = -(m*x/2)^2+ -d^2/x^2+m*d := by field_simp; /-> ⊢ -(d * 2 - x ^ 2 * m) ^ 2 = -(x ^ 4 * m ^ 2) + -(d ^ 2 * 2 ^ 2) + d * x ^ 2 * m * 2 ^ 2 -/ ring
  simp only [e, exp_add, neg_sq, mul_neg, exp_neg]; field_simp; /-> ⊢ 2 * (x * 0 - d) - m * x ^ 2 - (2 * (x * 0 - -d) - m * x ^ 2) = -(d * 2 ^ 2) -/ ring
lemma gk_l (hm : 0 < m) (d) : Tendsto (gk m d) atTop (𝓝 0) := by
  have l : Tendsto (fun x => m*x/2) atTop atTop := (tendsto_id.const_mul_atTop hm).atTop_div_const two_pos
  have n := tendsto_neg_atTop_atBot.comp l
  --> n : Tendsto (Neg.neg ∘ fun x => m * x / 2) atTop atBot
  have a (d : ℝ) := (erf_bot.comp (((tendsto_const_nhds (x:=d)).div_atTop tendsto_id).add_atBot n)).const_add 1
  --> a : ∀ (d : ℝ), Tendsto (fun x => 1 + (erf ∘ fun x => d / id x + (Neg.neg ∘ fun x => m * x / 2) x) x) atTop (𝓝 (1 + -1))
  unfold gk; split_ifs
  --> h✝ : d = 0
  --> ⊢ Tendsto (fun x => 2 / √π * rexp (-(m * x / 2) ^ 2) / x - m * (1 + erf (-(m * x / 2)))) atTop (𝓝 0)
  · simpa using (((tendsto_exp_neg_atTop_nhds_zero.comp ((tendsto_pow_atTop two_ne_zero).comp l)).const_mul (2/√π)).div_atTop tendsto_id).sub ((a 0).const_mul m)
  --> h✝ : ¬d = 0
  --> ⊢ Tendsto (fun x => (rexp (-(m * d)) * (1 + erf (d / x - m * x / 2)) - rexp (m * d) * (1 + erf (-d / x - m * x / 2))) / (2 * d)) atTop (𝓝 0)
  · simpa [sub_eq_add_neg] using (((a d).const_mul (exp (-(m*d)))).sub ((a (-d)).const_mul (exp (m*d)))).div_const (2*d)
lemma rho_av (hm : 0 < m) (hs : 0<s) (d) : Av m (fun t => rho (s+|t|) (d^2)) (exp (m^2/4*s)*gk m d √s/π) := by
  have D (t) (ht : t ∈ Ici (0:ℝ)) : HasDerivAt (fun t => -exp (m^2/4*s)/π*gk m d √(s+t)) (wgt m t*rho (s+|t|) (d^2)) t := by
    have p : 0<s+t := by have : 0≤t := ht; positivity
    refine (((gk_d m d (sqrt_pos.2 p)).comp t (((hasDerivAt_id' t).const_add s).sqrt p.ne')).const_mul _).congr_deriv ?_
    --> ⊢ -rexp (m ^ 2 / 4 * s) / π * (-2 / √π * rexp (-(m * √(s + t) / 2) ^ 2) * rexp (-d ^ 2 / √(s + t) ^ 2) / √(s + t) ^ 2 * (1 / (2 * √(s + t)))) = wgt m t * rho (s + |t|) (d ^ 2)
    have e : wgt m t = exp (m^2/4*s)*exp (-(m*√(s+t)/2)^2) := by rw [← exp_add, div_pow, mul_pow, sq_sqrt p.le, wgt]; congr 1; /-> ⊢ -(m ^ 2 / 4) * t = m ^ 2 / 4 * s + -(m ^ 2 * (s + t) / 2 ^ 2) -/ ring
    rw [e, abs_of_nonneg ht, rho, sqrt_mul pi_pos.le, mul_pow, pow_succ _ 2, pow_succ _ 2, sq_sqrt p.le, sq_sqrt pi_pos.le]; /-> ⊢ -rexp (m ^ 2 / 4 * s) / π * (… * rexp (-d ^ 2 / (s + t)) / (s + t) * (1 / (2 * √(s + t)))) = rexp (m ^ 2 / 4 * s) * rexp (-(m * √(s + t) / 2) ^ 2) * (rexp (-d ^ 2 / (s + t)) / (π * √π * ((s + t) * √(s + t)))) -/ field_simp
  have L := ((gk_l hm d).comp (tendsto_sqrt_atTop.comp (tendsto_atTop_add_const_left _ s tendsto_id))).const_mul (-exp (m^2/4*s)/π)
  --> L : Tendsto (fun x => -rexp (m ^ 2 / 4 * s) / π * (gk m d ∘ (fun x => √x) ∘ fun x => s + id x) x) atTop (𝓝 (-rexp (m ^ 2 / 4 * s) / π * 0))
  have N (t) (_ : t ∈ Ioi (0:ℝ)) : 0≤wgt m t*rho (s+|t|) (d^2) := by unfold wgt rho; /-> ⊢ 0 ≤ rexp (-(m ^ 2 / 4) * t) * (rexp (-d ^ 2 / (s + |t|)) / √(π * (s + |t|)) ^ 3) -/ positivity
  exact ⟨integrableOn_Ioi_deriv_of_nonneg' D N L, by rw [integral_Ioi_of_hasDerivAt_of_nonneg' D N L]; simp; /-> ⊢ -(-rexp (m ^ 2 / 4 * s) / π * gk m d √s) = rexp (m ^ 2 / 4 * s) * gk m d √s / π -/ ring⟩
lemma AA_c (m f g) : AA m f g = AA m g f := by simp only [AA, form₁, mul_comm]
lemma green (hm : 0 < m) {ι} (I : Finset ι) (e : ι → ℕ) (c : ι → ℝ) (hv : Trial v) :
    2*∑ i ∈ I, c i*∫ x, pr (e i) x*v x ≤ AA m v v+∑ i ∈ I, c i*∑ j ∈ I, c j*grn m (e i) (e j) := by
  let σ (i) := 1/ea (e i)
  have p (i) : 0<σ i := one_div_pos.2 (ea_p _)
  let r (i) (t : ℝ) := rg (σ i+|t|) (cen (e i))
  have p' (i) (t : ℝ) : 0<σ i+|t| := by have := p i; /-> this : 0 < σ i -/ positivity
  have T (i t) : Trial (r i t) := rg_t (p' i t) _
  let b (i) := c i*√(π/ea (e i))^3
  let k := -(m^2/2)
  let F (t) (x) := k*v x+∑ i ∈ I, b i*r i t x
  have TF (t) : Trial (F t) := by unfold F; /-> ⊢ Trial fun x => k * v x + ∑ i ∈ I, b i * r i t x -/ fun_prop
  have W : Weight fun _ : Space => m^2/2 := by fun_prop
  --> W : Weight fun x => m ^ 2 / 2
  have ex (t) {u} (hu : Trial u) : AA m (F t) u = k*AA m v u+∑ i ∈ I, b i*AA m (r i t) u := by
    unfold AA F; /-> ⊢ form₁ (fun x => m ^ 2 / 2) (fun x => k * v x + ∑ i ∈ I, b i * r i t x) u = k * form₁ (fun x => m ^ 2 / 2) v u + ∑ i ∈ I, b i * form₁ (fun x => m ^ 2 / 2) (r i t) u -/ rw [form₁_add W (by fun_prop) (by fun_prop) hu, form₁_const_mul, form₁_sum W _ _ (fun i _ => T i t) hu]
  have ex' (t) {u} (hu : Trial u) := (AA_c m u (F t)).trans (ex t hu)
  --> ex' : ∀ (t : ℝ) {u : Space → ℝ}, Trial u → AA m u (F t) = k * AA m v u + ∑ i ∈ I, b i * AA m (r i t) u
  have K : PosKernel fun s t => AA m (F s) (F t) := ⟨fun _ _ => AA_c _ _ _, fun n c x => by
    --> n : ℕ;  c x : Fin n → ℝ  ⊢ 0 ≤ ∑ i, ∑ j, c i * AA m (F (x i)) (F (x j)) * c j
    unfold AA; rw [← form₁_sum_sum W _ _ _ _ (fun _ _ => TF _) fun _ _ => TF _]
    --> ⊢ 0 ≤ form₁ (fun x => m ^ 2 / 2) (fun x_1 => ∑ i, c i * F (x i) x_1) fun x_1 => ∑ j, c j * F (x j) x_1
    exact integral_nonneg fun x => by simp only [← sq]; /-> x : Space  ⊢ 0 x ≤ ∑ x_1, pd (QM.unit x_1) (fun x => ∑ i, c i * F (x✝ i) x) x ^ 2 / 2 + m ^ 2 / 2 * (∑ i, c i * F (x✝ i) x) ^ 2 -/ positivity⟩
  have mv := hv.rapid.measurable
  --> mv : Measurable v
  have b1 (i) {a : ℝ×ℝ → ℝ} (ha : Measurable a) : BM fun z => AA m (r i (a z)) v := AA_bm m (p i) _ ha (fun _ => hv) (by fun_prop) (fun _ => rfl)
  obtain ⟨M,C,hC⟩ : BM fun z : ℝ×ℝ => AA m (F z.1) (F z.2) := by
    simp only [ex _ (TF _), ex' _ hv, ex' _ (T _ _), AA_c m v (r _ _)]
    --> ⊢ BM fun z => k * (k * AA m v v + ∑ i ∈ I, b i * AA m (r i z.2) v) + ∑ x ∈ I, b x * (k * AA m (r x z.1) v + ∑ i ∈ I, b i * AA m (r i z.2) (r x z.1))
    exact ((BM.const _).mul ((BM.const _).add (.sum _ fun i => (BM.const _).mul (b1 i measurable_snd)))).add (.sum _ fun i => (BM.const _).mul (((BM.const _).mul (b1 i measurable_fst)).add (.sum _ fun j => (BM.const _).mul
      (AA_bm m (p j) _ measurable_snd (fun _ => T _ _) (by unfold r rg rho; fun_prop) (fun _ => rg_1 (p' _ _) _)))))
  have H := K.integral_nonneg M (fun x y => hC (x,y)) (wt_i hm)
  --> H : 0 ≤ ∫ (y : ℝ) in Ioi 0, wgt m y * ∫ (z : ℝ) in Ioi 0, AA m (F y) (F z) * wgt m z ∂volume ∂volume
  have A1 {u} (hu : Trial u) : Av m (fun t => AA m u (F t)) (4/m^2*(k*AA m v u)+∑ i ∈ I, b i*(2*∫ x, rg (σ i) (cen (e i)) x*u x)) := by
    simp only [ex' _ hu]; /-> ⊢ Av m (fun t => k * AA m v u + ∑ i ∈ I, b i * AA m (r i t) u) … -/ exact (Av.const hm _).add (.sum _ fun i => (heat hm (p i) _ hu).cm _)
  have A2 (i) : Av m (fun t => ∫ x, rg (σ i) (cen (e i)) x*F t x) (4/m^2*(k*∫ x, rg (σ i) (cen (e i)) x*v x)+∑ j ∈ I, b j*(exp (m^2/4*(σ i+σ j))*gk m ‖cen (e i)-cen (e j)‖ √(σ i+σ j)/π)) := by
    have := rg_t (p i) (cen (e i))
    --> this : Trial (rg (σ i) (cen (e i)))
    simp (disch:=fun_prop) only [F, mul_add (rg _ _ _), Finset.mul_sum, mul_left_comm (rg _ _ _), integral_add, integral_finsetSum, integral_const_mul]
    --> ⊢ Av m (fun t => (k * ∫ (a : Space), rg (σ i) (cen (e i)) a * v a) + ∑ x ∈ I, b x * ∫ (a : Space), rg (σ i) (cen (e i)) a * r x t a) …
    simp only [r, rg_ov (p i) (p' _ _), ← add_assoc]
    --> ⊢ Av m (fun t => … + ∑ x ∈ I, b x * rho (σ i + σ x + |t|) (‖cen (e i) - cen (e x)‖ ^ 2)) …
    exact (Av.const hm _).add (.sum _ fun j => (rho_av hm (add_pos (p i) (p j)) _).cm _)
  simp only [mul_comm (AA _ _ _) (wgt _ _), (A1 (TF _)).2] at H
  --> H : 0 ≤ ∫ (y : ℝ) in Ioi 0, wgt m y * (4 / m ^ 2 * (k * AA m v (F y)) + ∑ i ∈ I, b i * (2 * ∫ (x : Space), rg (σ i) (cen (e i)) x * F y x)) ∂volume
  rw [((((A1 hv).cm k).cm _).add (.sum I fun i => ((A2 i).cm 2).cm (b i))).2] at H
  --> H : 0 ≤ 4 / m ^ 2 * (k * (4 / m ^ 2 * (k * AA m v v) + ∑ i ∈ I, b i * (2 * ∫ (x : Space), rg (σ i) (cen (e i)) x * v x))) + ∑ i ∈ I, b i * (2 * (4 / m ^ 2 * (k * ∫ (x : Space), rg (σ i) (cen (e i)) x * v x) + ∑ j ∈ I, b j * (rexp (m ^ 2 / 4 * (σ i + σ j)) * gk m ‖cen (e i) - cen (e j)‖ √(σ i + σ j) / π)))
  have k2 (x) : 4/m^2*(k*x) = -2*x := by unfold k; field_simp; /-> ⊢ -(4 * x) = -(2 ^ 2 * x) -/ ring
  have z (i) : ∫ x, pr (e i) x*v x = √(π/ea (e i))^3*∫ x, rg (σ i) (cen (e i)) x*v x := by
    have := ea_p (e i)
    --> this : 0 < ea (e i)
    simp only [rg_e, σ, one_div_one_div, mul_assoc, integral_const_mul, pr]; /-> ⊢ ∫ (x : Space), gs (ea (e i)) (cen (e i)) x * v x = √(π / ea (e i)) ^ 3 * (1 / √(π * (1 / ea (e i))) ^ 3 * ∫ (a : Space), gs (ea (e i)) (cen (e i)) a * v a) -/ field_simp
  simp only [k2, mul_add, Finset.sum_add_distrib] at H
  --> H : 0 ≤ -2 * (-2 * AA m v v) + -2 * … + (∑ x ∈ I, b x * (2 * (-2 * ∫ (x_1 : Space), rg (σ x) (cen (e x)) x_1 * v x_1)) + ∑ x ∈ I, b x * (2 * ∑ x_1 ∈ I, b x_1 * (rexp (m ^ 2 / 4 * σ x + m ^ 2 / 4 * σ x_1) * gk m ‖cen (e x) - cen (e x_1)‖ √(σ x + σ x_1) / π)))
  have q (A X Y Z x z : ℝ) (h : 0≤ -2*(-2*A)+ -2*X+(Y+Z)) (a : X=2*x) (b : Y= -4*x) (c : Z=4*z) : 2*x ≤ A+z := by linarith
  refine q _ _ _ _ _ _ H ?_ ?_ ?_ <;> simp only [Finset.mul_sum, z, b] <;> refine Finset.sum_congr rfl fun i _ => ?_
  --> i : ι;  x✝ : i ∈ I
  --> ⊢ c i * √(π / ea (e i)) ^ 3 * (2 * ∫ (x : Space), rg (σ i) (cen (e i)) x * v x) = 2 * (c i * (√(π / ea (e i)) ^ 3 * ∫ (x : Space), rg (σ i) (cen (e i)) x * v x))
  · ring
  --> i : ι;  x✝ : i ∈ I
  --> ⊢ c i * √(π / ea (e i)) ^ 3 * (2 * (-2 * ∫ (x : Space), rg (σ i) (cen (e i)) x * v x)) = -4 * (c i * (√(π / ea (e i)) ^ 3 * ∫ (x : Space), rg (σ i) (cen (e i)) x * v x))
  · ring
  --> i : ι;  x✝ : i ∈ I
  --> ⊢ ∑ i_1 ∈ I, c i * √(π / ea (e i)) ^ 3 * (2 * (c i_1 * √(π / ea (e i_1)) ^ 3 * (rexp (m ^ 2 / 4 * σ i + m ^ 2 / 4 * σ i_1) * gk m ‖cen (e i) - cen (e i_1)‖ √(σ i + σ i_1) / π))) = ∑ i_1 ∈ I, 4 * (c i * (c i_1 * grn m (e i) (e i_1)))
  refine Finset.sum_congr rfl fun j _ => ?_
  --> j : ι;  x✝ : j ∈ I
  --> ⊢ c i * √(π / ea (e i)) ^ 3 * (2 * (c j * √(π / ea (e j)) ^ 3 * (rexp (m ^ 2 / 4 * σ i + m ^ 2 / 4 * σ j) * gk m ‖cen (e i) - cen (e j)‖ √(σ i + σ j) / π))) = 4 * (c i * (c j * grn m (e i) (e j)))
  simp only [grn, ← dd_e, sqrt_sq (norm_nonneg _), σ, mul_add]; /-> ⊢ c i * √(π / ea (e i)) ^ 3 * (2 * (c j * √(π / ea (e j)) ^ 3 * (rexp (m ^ 2 / 4 * (1 / ea (e i)) + m ^ 2 / 4 * (1 / ea (e j))) * gk m ‖cen (e i) - cen (e j)‖ √(1 / ea (e i) + 1 / ea (e j)) / π))) = 4 * (c i * (c j * (√(π / ea (e i)) ^ 3 * √(π / ea (e j)) ^ 3 * (rexp (m ^ 2 / 4 * (1 / ea (e i)) + m ^ 2 / 4 * (1 / ea (e j))) * gk m ‖cen (e i) - cen (e j)‖ √(1 / ea (e i) + 1 / ea (e j)) / (2 * π))))) -/ ring
end B
end
end

-- Module One
def One.Facts : Prop :=
  (((Numerics.«off» (0 : ℕ)) = (0 : ℕ)) ∧ (((0 : ℝ) < (Numerics.«gmm»)) ∧ ((((((Numerics.«th») * ((Numerics.«gmm») ^ (2 : ℕ))) / (2 : ℝ)) + (Numerics.«cz»)) + (Numerics.«e0»)) ≤ (0 : ℝ)))) ∧
  (Numerics.psd ((Numerics.«MM») + (Numerics.«nb»)) fun «i» «j» : ℕ => ((Numerics.«Dx» «i» «j») + (Numerics.«Ex» «i» «j»))) ∧
  True
section
noncomputable section
namespace B
open QM Numerics Finset
section
variable {ι : Type}
def ub (a : ι) : ι →₀ ℝ := .single a 1
def LC {V} [AddCommGroup V] [Module ℝ V] (f : ι → V) : (ι →₀ ℝ) →ₗ[ℝ] V := Finsupp.linearCombination ℝ f
@[simp] lemma LC_u {V} [AddCommGroup V] [Module ℝ V] (f : ι → V) (a) : LC f (ub a) = f a := by simp [LC,ub]
lemma LC_e (f : ι → ℝ) (x) : LC f x = ∑ a ∈ x.support, x a*f a := rfl
def BF (A : ι → ι → ℝ) := LC fun a => LC (A a)
@[simp] lemma BF_u (A : ι → ι → ℝ) (a b) : BF A (ub a) (ub b) = A a b := by simp [BF]
lemma BF_e (A : ι → ι → ℝ) (x y) : BF A x y = ∑ a ∈ x.support, ∑ b ∈ y.support, x a*A a b*y b := by
  simp only [BF,LC,Finsupp.linearCombination_apply,Finsupp.sum,LinearMap.sum_apply,LinearMap.smul_apply,smul_eq_mul,mul_sum]; congr! 2; /-> x✝¹ : ι;  a✝¹ : x✝¹ ∈ x.support;  x✝ : ι;  a✝ : x✝ ∈ y.support  ⊢ x x✝¹ * (y x✝ * A x✝¹ x✝) = x x✝¹ * A x✝¹ x✝ * y x✝ -/ ring
lemma BF_c {A : ι → ι → ℝ} (h : ∀ a b, A a b = A b a) (x y) : BF A x y = BF A y x := by
  rw [BF_e,BF_e,sum_comm]; congr! 2; rw [h]; /-> x✝¹ : ι;  a✝¹ : x✝¹ ∈ y.support;  x✝ : ι;  a✝ : x✝ ∈ x.support  ⊢ x x✝ * A x✝¹ x✝ * y x✝¹ = y x✝¹ * A x✝¹ x✝ * x x✝ -/ ring
def cb {V} [AddCommGroup V] [Module ℝ V] (n : ℕ) (c : ℕ → ℝ) (v : ℕ → V) := ∑ a ∈ range n, c a • v a
lemma cb_l (A : ι → ι → ℝ) (n c v y) : BF A (cb n c v) y = ∑ a ∈ range n, c a*BF A (v a) y := by simp [cb]
lemma cb_r (A : (ι →₀ ℝ) →ₗ[ℝ] ℝ) (n c v) : A (cb n c v) = ∑ a ∈ range n, c a*A (v a) := by simp [cb]
lemma cb_q (A : ι → ι → ℝ) (n x v w) : BF A (cb n x v) (cb n x w) = quad n (fun i j => BF A (v i) (w j)) x := by
  rw [cb_l]; simp only [cb_r,quad,mul_sum]; congr! 2; /-> a✝¹ : x✝¹ ∈ range n;  a✝ : x✝ ∈ range n  ⊢ x x✝¹ * (x x✝ * ((BF A) (v x✝¹)) (w x✝)) = x x✝¹ * ((BF A) (v x✝¹)) (w x✝) * x x✝ -/ ring
end
def fn (x : ℕ →₀ ℝ) (y : Space) := ∑ a ∈ x.support, x a*pr a y
lemma fn_g (x) : GS (fn x) := by unfold fn; /-> ⊢ GS fun y => ∑ a ∈ x.support, x a * pr a y -/ fun_prop
@[fun_prop] lemma fn_t (x) : Trial (fn x) := (fn_g x).trial
def Zu (u : Space → ℝ) := LC fun a => ∫ y, pr a y*u y
lemma Zu_e {u} (hu : Trial u) (x) : ∫ y, fn x y*u y = Zu u x := by
  simp (disch:=fun_prop) only [fn,sum_mul,mul_assoc,integral_finsetSum,integral_const_mul,Zu,LC_e]
lemma fn_S (x z) : ∫ y, fn x y*fn z y = BF ov x z := by
  unfold fn; rw [integral_sum_mul_sum _ _ _ _ (fun _ _ _ _ => by fun_prop)]; /-> ⊢ ∑ i ∈ x.support, ∑ j ∈ z.support, (x i * ∫ (x : Space), pr i x * pr j x) * z j = ((BF ov) x) z -/ simp only [ov_e,BF_e]
lemma fn_T (x z) : TT (fn x) (fn z) = BF kin x z := by
  unfold fn; rw [TT, form₁_sum_sum (by fun_prop) _ _ _ _ (fun _ _ => pr_t _) (fun _ _ => pr_t _)]; /-> ⊢ ∑ i ∈ x.support, ∑ j ∈ z.support, x i * form₁ (fun x => 0) (pr i) (pr j) * z j = ((BF kin) x) z -/ simp only [← kin_e,TT,BF_e]
lemma fn_V {w} (hw : w≤2) (a x z) : ∫ y, vv w ‖y-nuc a‖*(fn x y*fn z y) = BF (pn w a) x z := by
  simp only [BF_e, ← pn_e hw, ← mul_assoc (vv _ _)]
  --> ⊢ ∫ (y : Space), vv w ‖y - nuc a‖ * fn x y * fn z y = ∑ x_1 ∈ x.support, ∑ x_2 ∈ z.support, (x x_1 * ∫ (x : Space), vv w ‖x - nuc a‖ * pr x_1 x * pr x_2 x) * z x_2
  rw [← integral_sum_mul_sum _ _ _ _ fun i _ j _ => by simpa only [mul_assoc] using ((pr_g i).mul (pr_g j)).i1 w (nuc a)]
  --> ⊢ … = ∫ (x_1 : Space), (∑ i ∈ x.support, x i * (vv w ‖x_1 - nuc a‖ * pr i x_1)) * ∑ j ∈ z.support, z j * pr j x_1
  simp only [mul_left_comm _ (vv _ _), ← mul_sum, fn]
lemma one_an (H : Win.Facts) (hm : 0<gmm) (hc : th*gmm^2/2+cz+e0≤0) {u} (hu : Trial u) (g t : ℕ →₀ ℝ) (s : ℕ → ℕ →₀ ℝ) :
    let W := Zu u-(BF ov).flip g
    2*W t-2*(∑ a ∈ range 4, nz a*W (s a)+(e0+gmm^2/2)*W g)+(2*BF ov t g-BF (grn gmm) t t)/th+
    ((1-1/th)*BF kin g g-(e0+gmm^2/2/th)*BF ov g g-(1+1/eta)*∑ a ∈ range 4, nz a*BF (pn 0 a) g g+∑ a ∈ range 4, nz a/eta*(2*BF ov (s a) g-BF (pn 2 a) (s a) (s a)))
    -∑ k ∈ range (nw*4), W (ub (W0+k))^2/wmi k ≤ form₁ UU u u-e0*∫ x, u x^2 := by
  intro W
  --> W : (ℕ →₀ ℝ) →ₗ[ℝ] ℝ  ⊢ (long)
  obtain ⟨w,hw,E⟩ : ∃ w, Trial w ∧ u = fun x => 1*w x+fn g x := ⟨fun x => u x-fn g x, by fun_prop, by simp⟩
  have Z (c : ℝ) (z) : Zu (fun x => c*w x+fn g x) z = c*Zu w z+BF ov z g := by
    rw [← Zu_e (by fun_prop), ← Zu_e hw, ← fn_S]; /-> ⊢ ∫ (y : Space), fn z y * (c * w y + fn g y) = (c * ∫ (y : Space), fn z y * w y) + ∫ (y : Space), fn z y * fn g y -/ simp (disch:=fun_prop) only [mul_add,mul_left_comm _ c,integral_add,integral_const_mul]
  have eW (z) : W z = Zu w z := by simp only [W,E,LinearMap.sub_apply,Z,LinearMap.flip_apply]; /-> ⊢ 1 * (Zu w) z + ((BF ov) z) g - ((BF ov) z) g = (Zu w) z -/ ring
  have F (k c : ℝ) : form₁ (fun _ => k) (fun x => c*w x+fn g x) (fun x => c*w x+fn g x) = c^2*(TT w w+k*∫ x, w x*w x)+2*c*(TT (fn g) w+k*Zu w g)+BF kin g g+k*BF ov g g := by
    have V : Weight fun _ : Space => k := by fun_prop
    --> V : Weight fun x => k
    have a {v} (hv : Trial v) := form₁_add (φ:=fun x => c*w x) V (by fun_prop) (fn_t g) hv
    --> a : ∀ {v : Space → ℝ}, Trial v → form₁ (fun x => k) (fun x => c * w x + fn g x) v = form₁ (fun x => k) (fun x => c * w x) v + form₁ (fun x => k) (fn g) v
    have b {f v} (hf : Trial f) (hv : Trial v) : form₁ (fun _ => k) f v = TT f v+k*∫ x, f x*v x := by
      rw [TT, form₁_eq V hf hv, form₁_eq (by fun_prop) hf hv]; /-> ⊢ ∑ k, (∫ (x : Space), pd (unit k) f x * pd (unit k) v x) / 2 + ∫ (x : Space), k * (f x * v x) = (∑ k, (∫ (x : Space), pd (unit k) f x * pd (unit k) v x) / 2 + ∫ (x : Space), 0 * (f x * v x)) + k * ∫ (x : Space), f x * v x -/ simp [integral_const_mul]
    --> b : ∀ {f v : Space → ℝ}, Trial f → Trial v → form₁ (fun x => k) f v = TT f v + k * ∫ (x : Space), f x * v x
    have c' (f g) : form₁ (fun _ => k) f g = form₁ (fun _ => k) g f := by rw [form₁_comm]
    --> c' : ∀ (f g : Space → ℝ), form₁ (fun x => k) f g = form₁ (fun x => k) g f
    rw [a (by fun_prop), form₁_const_mul, c' w, c' (fn g), a hw, a (fn_t g), form₁_const_mul, form₁_const_mul, c' w (fn g), b hw hw, b (fn_t g) hw, b (fn_t g) (fn_t g), fn_T, fn_S, Zu_e hw]; /-> ⊢ c * (c * … + (TT (fn g) w + k * (Zu w) g)) + (c * (TT (fn g) w + k * (Zu w) g) + (((BF kin) g) g + k * ((BF ov) g) g)) = c ^ 2 * (TT w w + k * ∫ (x : Space), w x * w x) + … + ((BF kin) g) g + k * ((BF ov) g) g -/ ring
  --> F : ∀ (k c : ℝ), (form₁ (fun x => k) (fun x => c * w x + fn g x) fun x => c * w x + fn g x) = c ^ 2 * (TT w w + k * ∫ (x : Space), w x * w x) + 2 * c * (TT (fn g) w + k * (Zu w) g) + ((BF kin) g) g + k * ((BF ov) g) g
  --> ⊢ (long)
  have e := H.1.1; have θ := H.1.2.1
  --> e : 0 < eta;  θ : 0 < th  ⊢ (long)
  have G := green (v:=fun x => th*w x+fn g x) hm t.support id t (by fun_prop)
  --> G : 2 * ∑ i ∈ t.support, t i * ∫ (x : Space), pr (id i) x * (th * w x + fn g x) ≤ (AA gmm (fun x => th * w x + fn g x) fun x => th * w x + fn g x) + ∑ i ∈ t.support, t i * ∑ j ∈ t.support, t j * grn gmm (id i) (id j)
  --> ⊢ (long)
  have G : 2*Zu (fun x => th*w x+fn g x) t ≤ AA gmm (fun x => th*w x+fn g x) (fun x => th*w x+fn g x)+BF (grn gmm) t t := G.trans_eq (by rw [BF_e]; simp only [mul_sum,id]; congr! 3; /-> x✝¹ : ℕ;  a✝¹ : x✝¹ ∈ t.support;  x✝ : ℕ;  a✝ : x✝ ∈ t.support  ⊢ t x✝¹ * (t x✝ * grn gmm x✝¹ x✝) = t x✝¹ * grn gmm x✝¹ x✝ * t x✝ -/ ring)
  rw [AA,F,Z] at G
  --> G : 2 * (th * (Zu w) t + ((BF ov) t) g) ≤ th ^ 2 * (TT w w + gmm ^ 2 / 2 * ∫ (x : Space), w x * w x) + 2 * th * (TT (fn g) w + gmm ^ 2 / 2 * (Zu w) g) + ((BF kin) g) g + gmm ^ 2 / 2 * ((BF ov) g) g + ((BF (grn gmm)) t) t
  --> ⊢ (long)
  have G : (2*BF ov t g-BF (grn gmm) t t)/th-(BF kin g g+gmm^2/2*BF ov g g)/th ≤ th*(TT w w+gmm^2/2*∫ x, w x*w x)+2*(TT (fn g) w+gmm^2/2*Zu w g)-2*Zu w t := by
    rw [← sub_div, div_le_iff₀ θ]; /-> ⊢ 2 * ((BF ov) t) g - ((BF (grn gmm)) t) t - … ≤ (… - 2 * (Zu w) t) * th -/ linarith only [G]
  have P (a) : ∫ x, Yn a x*(u x*u x) ≤ (1+eta)*(∫ x, Yn a x*(w x*w x))+2*Zu w (s a)+(1+1/eta)*BF (pn 0 a) g g-2/eta*BF ov (s a) g+1/eta*BF (pn 2 a) (s a) (s a) := by
    have i := (((fn_g (s a)).mul (fn_g (s a))).i1 2 (nuc a)).const_mul (1/eta)
    --> i : Integrable (fun x => 1 / eta * (vv 2 ‖x - nuc a‖ * (fn (s a) x * fn (s a) x))) volume
    have : BF (pn 0 a) g g = ∫ x, Yn a x*(fn g x*fn g x) := (fn_V (by omega) ..).symm
    rw [this, ← fn_V le_rfl, ← fn_S, ← Zu_e hw]; simp only [← integral_const_mul]
    --> ⊢ ∫ (x : Space), Yn a x * (u x * u x) ≤ ((((∫ (a_1 : Space), (1 + eta) * (Yn a a_1 * (w a_1 * w a_1))) + ∫ (a_1 : Space), 2 * (fn (s a) a_1 * w a_1)) + ∫ (a_1 : Space), (1 + 1 / eta) * (Yn a a_1 * (fn g a_1 * fn g a_1))) - ∫ (a_1 : Space), 2 / eta * (fn (s a) a_1 * fn g a_1)) + ∫ (a_1 : Space), 1 / eta * (vv 2 ‖a_1 - nuc a‖ * (fn (s a) a_1 * fn (s a) a_1))
    rw [← integral_add (by fun_prop) (by fun_prop), ← integral_add (by fun_prop) (by fun_prop), ← integral_sub (by fun_prop) (by fun_prop), ← integral_add (by fun_prop) i]
    --> ⊢ ∫ (x : Space), Yn a x * (u x * u x) ≤ ∫ (a_1 : Space), … + 2 * (fn (s a) a_1 * w a_1) + … - 2 / eta * (fn (s a) a_1 * fn g a_1) + …
    refine integral_mono_ae (by fun_prop) (Integrable.fun_add (by fun_prop) i) ?_
    --> ⊢ (fun x => Yn a x * (u x * u x)) ≤ᵐ[volume] fun a_1 => …
    filter_upwards [volume.ae_ne (nuc a)] with x hx
    --> x : Space;  hx : x ≠ nuc a
    --> ⊢ Yn a x * (u x * u x) ≤ (1 + eta) * (Yn a x * (w x * w x)) + 2 * (fn (s a) x * w x) + (1 + 1 / eta) * (Yn a x * (fn g x * fn g x)) - 2 / eta * (fn (s a) x * fn g x) + 1 / eta * (vv 2 ‖x - nuc a‖ * (fn (s a) x * fn (s a) x))
    have v := v02 (norm_sub_pos_iff.2 hx).ne'
    --> v : vv 0 ‖x - nuc a‖ * vv 2 ‖x - nuc a‖ = 1
    have p : 0<Yn a x := (vv_n _ _).lt_of_ne' (left_ne_zero_of_mul_eq_one v)
    rw [eq_inv_of_mul_eq_one_right v, ← Yn, E, ← sub_nonneg]
    --> ⊢ 0 ≤ … + 1 / eta * ((Yn a x)⁻¹ * (fn (s a) x * fn (s a) x)) - Yn a x * ((fun x => 1 * w x + fn g x) x * (fun x => 1 * w x + fn g x) x)
    refine (by positivity : 0≤(Yn a x*(fn g x-eta*w x)-fn (s a) x)^2/(eta*Yn a x)).trans_eq ?_
    --> ⊢ (Yn a x * (fn g x - eta * w x) - fn (s a) x) ^ 2 / (eta * Yn a x) = …
    field_simp; /-> ⊢ … = Yn a x * (eta * w x * (Yn a x * w x * (1 + eta) + fn (s a) x * 2) + Yn a x * fn g x ^ 2 * (eta + 1) - fn g x * fn (s a) x * 2) + fn (s a) x ^ 2 - Yn a x ^ 2 * eta * (w x + fn g x) ^ 2 -/ ring
  have P := sum_le_sum (s:=range 4) fun a _ => mul_le_mul_of_nonneg_left (P a) (nz_p a).le
  --> P : ∑ i ∈ range 4, nz i * ∫ (x : Space), Yn i x * (u x * u x) ≤ ∑ i ∈ range 4, nz i * (((1 + eta) * ∫ (x : Space), Yn i x * (w x * w x)) + 2 * (Zu w) (s i) + (1 + 1 / eta) * ((BF (pn 0 i)) g) g - 2 / eta * ((BF ov) (s i)) g + 1 / eta * ((BF (pn 2 i)) (s i)) (s i))
  --> ⊢ (long)
  have C := windows H hw
  --> C : (1 + eta) * ∑ a ∈ range 4, nz a * ∫ (x : Space), Yn a x * (w x * w x) ≤ ((1 - th) * TT w w + cz * ∫ (x : Space), w x * w x) + ∑ k ∈ range (nw * 4), (∫ (x : Space), pr (W0 + k) x * w x) ^ 2 / wmi k
  --> ⊢ (long)
  have F1 := F (-e0) 1; rw [← E, form₁_self (by fun_prop) hu, integral_const_mul] at F1
  --> F1 : (∫ (x : Space), gradSq u x) / 2 + -e0 * ∫ (a : Space), u a ^ 2 = 1 ^ 2 * (TT w w + -e0 * ∫ (x : Space), w x * w x) + 2 * 1 * (TT (fn g) w + -e0 * (Zu w) g) + ((BF kin) g) g + -e0 * ((BF ov) g) g
  --> ⊢ (long)
  have N := mul_le_mul_of_nonneg_right hc (integral_nonneg (μ:=volume) fun x => mul_self_nonneg (w x))
  --> N : (th * gmm ^ 2 / 2 + cz + e0) * ∫ (x : Space), w x * w x ≤ 0 * ∫ (x : Space), w x * w x  ⊢ (long)
  rw [form_UU hu hu, TT, form₁_self (by fun_prop) hu]
  --> ⊢ … ≤ (((∫ (x : Space), gradSq u x) / 2 + ∫ (x : Space), 0 * u x ^ 2) - ∑ a ∈ range 4, nz a * ∫ (x : Space), Yn a x * (u x * u x)) - e0 * ∫ (x : Space), u x ^ 2
  simp only [eW, show ∀ a, Zu w (ub a) = ∫ x, pr a x*w x from LC_u _, sum_range_succ, sum_range_zero, zero_mul, integral_zero] at P C ⊢
  --> C : (1 + eta) * ((((0 + nz 0 * ∫ (x : Space), Yn 0 x * (w x * w x)) + nz 1 * ∫ (x : Space), Yn 1 x * (w x * w x)) + nz 2 * ∫ (x : Space), Yn 2 x * (w x * w x)) + nz 3 * ∫ (x : Space), Yn 3 x * (w x * w x)) ≤ …
  --> ⊢ (long)
  linear_combination G+P+C+N-F1
lemma dd_c (a b) : dd a b = dd b a := by rw [← dd_e, ← dd_e, norm_sub_rev]
lemma grn_c (m a b) : grn m a b = grn m b a := by simp only [grn, dd_c a, add_comm (1/ea a)]; /-> ⊢ √(Real.pi / ea a) ^ 3 * √(Real.pi / ea b) ^ 3 * (Real.exp (m ^ 2 / 4 * (1 / ea b + 1 / ea a)) * gk m √(dd b a) √(1 / ea b + 1 / ea a) / (2 * Real.pi)) = √(Real.pi / ea b) ^ 3 * √(Real.pi / ea a) ^ 3 * (Real.exp (m ^ 2 / 4 * (1 / ea b + 1 / ea a)) * gk m √(dd b a) √(1 / ea b + 1 / ea a) / (2 * Real.pi)) -/ ring
lemma Ga_e (a b) : Ga a b = grn gmm a b := by rw [Ga,Gh,if_pos min_le_max, mm _ _ _ (grn_c ..)]
def gX (t j : ℕ) := cb ng (gd t j) ub
lemma Mq_e (m i j) : Mq m i j = BF (Mf m) (gX (min m 4) i) (gX (min m 4) j) := by
  have this (a b) : Mt m (max a b) (min a b) = Mf m a b := by
    rw [Mt,if_pos min_le_max]; refine mm (Mf m) a b ?_; /-> ⊢ Mf m b a = Mf m a b -/ simp (disch:=omega) only [Mf, ← pn_e, ← kin_e, TT, form₁, mul_comm]
  unfold gX; rw [cb_l]; /-> ⊢ Mq m i j = ∑ a ∈ range ng, gd (min m 4) i a * ((BF (Mf m)) (ub a)) (cb ng (gd (min m 4) j) ub) -/ simp only [cb_r,BF_u,Mq,Md,this]
lemma Sg_e (a j) : Sg a j = BF ov (ub a) (gX 4 j) := by simp only [gX,cb_r,BF_u,Sg,Sa]
lemma quad_c {n A B x y} (h : ∀ i<n, ∀ j<n, A i j = B i j) (k : ∀ i<n, x i = y i) : quad n A x = quad n B y :=
  sum_congr rfl fun i a => sum_congr rfl fun j b => by rw [mem_range] at a b; rw [h i a j b, k i a, k j b]
def jn {α} (n : ℕ) (x y : ℕ → α) (i : ℕ) := if i<n then x i else y (i-n)
lemma sum_jn {α} [AddCommMonoid α] (n k) (x y : ℕ → ℝ) (F : ℝ → ℕ → α) : ∑ i ∈ range (n+k), F (jn n x y i) i = ∑ i ∈ range n, F (x i) i+∑ i ∈ range k, F (y i) (n+i) := by
  rw [sum_range_add]; /-> ⊢ ∑ x_1 ∈ range n, F (jn n x y x_1) x_1 + ∑ x_1 ∈ range k, F (jn n x y (n + x_1)) (n + x_1) = … -/ congr 1 <;> refine sum_congr rfl fun i h => ?_ <;> simp [jn, mem_range.1 h]
lemma cb_jn {V} [AddCommGroup V] [Module ℝ V] (n k x y) (v w : ℕ → V) : cb (n+k) (jn n x y) (jn n v w) = cb n x v+cb k y w := by
  rw [cb, sum_range_add]; /-> ⊢ ∑ x_1 ∈ range n, jn n x y x_1 • jn n v w x_1 + ∑ x_1 ∈ range k, jn n x y (n + x_1) • jn n v w (n + x_1) = cb n x v + cb k y w -/ congr 1 <;> refine sum_congr rfl fun i h => ?_ <;> simp [jn, mem_range.1 h]
lemma quad_jn (n k) (A B : ℕ → ℕ → ℝ) (x y) : quad (n+k) (fun i j => if i<n then (if j<n then A i j else 0) else if j<n then 0 else B (i-n) (j-n)) (jn n x y) = quad n A x+quad k B y := by
  simp only [quad,sum_range_add]; simp [sum_range,jn]
lemma phi_0 (O : Orb.Facts) (H : One.Facts) {j} (h : j<MM) : phi 0 j = fun x => ∑ c ∈ range MM, cf 0 j c*pr c x := by
  rw [phi_e O two_pos h]; /-> ⊢ (fun x => ∑ c ∈ range (nO 0), cf 0 j c * pr (off 0 + c) x) = fun x => ∑ c ∈ range MM, cf 0 j c * pr c x -/ simp only [H.1.1, zero_add, MM]
lemma one_b (O : Orb.Facts) (I : Win.Facts) (H : One.Facts) {u} (hu : Trial u) (t : ℕ → ℝ) :
    2*∑ k ∈ range na, t k*((∫ y, pr (ng+k) y*u y)-∑ j ∈ range MM, Sg (ng+k) j*∫ y, phi 0 j y*u y)-quad na Gt t ≤
      form₁ UU u u-e0*(∫ x, u x^2)-quad MM H1 fun j => ∫ y, phi 0 j y*u y := by
  let z (j) := ∫ y, phi 0 j y*u y
  let s (a) := cb MM z (gX a)
  let φ (j) := cb MM (cf 0 j) ub
  let l (j) := cb ng (ld j) ub
  let W := Zu u-(BF ov).flip (s 4)
  have We (y) : W y = Zu u y-BF ov y (s 4) := rfl
  let ξ (k) := W (ub (W0+k))/wmi k
  let x := jn MM z (jn na t ξ)
  let β := jn MM l fun k => ub (ng+k)
  let γ := jn MM (gX 4) fun _ => 0
  let ν (i) := cb MM (Lm i) φ
  have g : cb (MM+nb) x γ = s 4 := by rw [cb_jn]; /-> ⊢ (cb MM z (gX 4) + cb nb (jn na t ξ) fun x => 0) = s 4 -/ simp [cb,s]
  have A := one_an I H.1.2.1 H.1.2.2 hu (s 4) (cb (MM+nb) x β+cb (MM+nb) x ν) s
  have P : 0≤quad _ _ x := H.2.1 x
  --> P : 0 ≤ quad (MM + nb) (fun i j => Dx i j + Ex i j) x
  have D : quad (MM+nb) Dx x = quad MM Q0 z-quad MM H1 z+(quad na Gt t+∑ k ∈ range (nw*4), W (ub (W0+k))^2/wmi k) := by
    refine (quad_jn MM nb (fun i j => Q0 i j-H1 i j) Dw _ _).trans ?_
    --> ⊢ quad MM (fun i j => Q0 i j - H1 i j) z + quad nb Dw (jn na t ξ) = …
    rw [quad_sub]; congr 1
    --> ⊢ quad nb Dw (jn na t ξ) = quad na Gt t + ∑ k ∈ range (nw * 4), W (ub (W0 + k)) ^ 2 / wmi k
    refine (quad_jn na (nw*4) Gt (fun k l => dl k l*wmi k) _ _).trans ?_
    --> ⊢ quad na Gt t + quad (nw * 4) (fun k l => dl k l * wmi k) ξ = …
    congr 1; refine sum_congr rfl fun k hk => ?_
    --> k : ℕ;  hk : k ∈ range (nw * 4)
    --> ⊢ ∑ j ∈ range (nw * 4), ξ k * (fun k l => dl k l * wmi k) k j * ξ j = W (ub (W0 + k)) ^ 2 / wmi k
    simp only [dl,ξ,mul_ite,ite_mul,Nat.cast_zero,mul_zero,zero_mul,sum_ite_eq,hk,if_true]
    --> ⊢ W (ub (W0 + k)) / wmi k * (1 * wmi k) * (W (ub (W0 + k)) / wmi k) = W (ub (W0 + k)) ^ 2 / wmi k
    by_cases h : wmi k=0; simp [h]; /-> h : ¬wmi k = 0 -/ field_simp
  have Q : quad MM Q0 z = (1-1/th)*BF kin (s 4) (s 4)-(e0+gmm^2/2/th)*BF ov (s 4) (s 4)-(1+1/eta)*∑ a ∈ range 4, nz a*BF (pn 0 a) (s 4) (s 4)+∑ a ∈ range 4, nz a/eta*(2*BF ov (s a) (s 4)-BF (pn 2 a) (s a) (s a)) := by
    have a (t i j) : Sq t i j = BF ov (gX t i) (gX 4 j) := by rw [gX,cb_l]; /-> ⊢ Sq t i j = ∑ a ∈ range ng, gd t i a * ((BF ov) (ub a)) (gX 4 j) -/ simp only [Sq,Sg_e]
    have b (x y) : BF (Mf 4) x y = ∑ a ∈ range 4, nz a*BF (pn 0 a) x y := by
      simp only [BF_e,mul_sum]; rw [← sum_comm_cycle]; congr! 2; simp [Mf,sum_range_succ]; ring
    simp only [s,cb_q,← quad_mul,← quad_sub,← quad_sum,← quad_add]
    --> ⊢ quad MM Q0 z = quad MM (fun i j => (1 - 1 / th) * ((BF kin) (gX 4 i)) (gX 4 j) - (e0 + gmm ^ 2 / 2 / th) * ((BF ov) (gX 4 i)) (gX 4 j) - (1 + 1 / eta) * ∑ a ∈ range 4, nz a * ((BF (pn 0 a)) (gX 4 i)) (gX 4 j) + ∑ a ∈ range 4, nz a / eta * (2 * ((BF ov) (gX a i)) (gX 4 j) - ((BF (pn 2 a)) (gX a i)) (gX a j))) z
    congr 1; ext i j; simp only [Q0,a,Mq_e,b,sum_range_succ,sum_range_zero]; /-> i j : ℕ  ⊢ (long) -/ rfl
  have gb (a i) : Gb a i = BF (grn gmm) (ub a) (β i) := by simp only [Gb,β,jn]; /-> ⊢ (if i < MM then Gl a i else Ga a (ng + (i - MM))) = ((BF (grn gmm)) (ub a)) (if i < MM then l i else ub (ng + (i - MM))) -/ split_ifs <;> simp only [l,cb_r,BF_u,Gl,Ga_e]
  have sb (a i) : Sb a i = BF ov (ub a) (γ i) := by simp only [Sb,γ,jn]; /-> ⊢ (if i < MM then Sg a i else 0) = ((BF ov) (ub a)) (if i < MM then gX 4 i else 0) -/ split_ifs <;> simp [Sg_e]
  have wm (i j) : Wm i j = 2*dl j i+(2/th-2)*BF ov (φ j) (γ i)-(2*BF (grn gmm) (φ j) (β i)+BF (grn gmm) (φ j) (ν i))/th := by
    have this (l) : Gff j l = BF (grn gmm) (φ j) (φ l) := by rw [cb_l]; /-> ⊢ Gff j l = ∑ a ∈ range MM, cf 0 j a * ((BF (grn gmm)) (ub a)) (φ l) -/ simp only [φ,cb_r,BF_u,Gff,Ga_e]
    rw [cb_r _ MM (Lm i)]; /-> ⊢ Wm i j = … - (2 * ((BF (grn gmm)) (φ j)) (β i) + ∑ a ∈ range MM, Lm i a * ((BF (grn gmm)) (φ j)) (φ a)) / th -/ simp only [Wm,this,Gf,gb,sb,φ,cb_l]
  have ex : Ex = fun i j => 1/th*(2*BF ov (β i) (γ j)-BF (grn gmm) (β i) (β j))+(2*∑ l ∈ range MM, Lm i l*dl l j+(2/th-2)*BF ov (ν i) (γ j)-1/th*(2*BF (grn gmm) (ν i) (β j)+BF (grn gmm) (ν i) (ν j))) := by
    ext i j; rw [Ex]; congr 1
    --> i j : ℕ  ⊢ (if i < MM then ∑ a ∈ range ng, ld i a * Eb a j else Eb (ng + (i - MM)) j) / th = …
    · simp only [Eb,gb,sb]; generalize β j = b; simp only [β,jn]; split_ifs
      --> b : ℕ →₀ ℝ;  h✝ : i < MM
      --> ⊢ (∑ x ∈ range ng, ld i x * (2 * ((BF ov) (ub x)) (γ j) - ((BF (grn gmm)) (ub x)) b)) / th = 1 / th * (2 * ((BF ov) (l i)) (γ j) - ((BF (grn gmm)) (l i)) b)
      · simp only [l,cb_l,mul_sub (ld _ _),sum_sub_distrib,mul_left_comm _ (2:ℝ),← mul_sum]; /-> ⊢ (2 * ∑ i_1 ∈ range ng, ld i i_1 * ((BF ov) (ub i_1)) (γ j) - ∑ x ∈ range ng, ld i x * ((BF (grn gmm)) (ub x)) b) / th = 1 / th * (2 * ∑ a ∈ range ng, ld i a * ((BF ov) (ub a)) (γ j) - ∑ a ∈ range ng, ld i a * ((BF (grn gmm)) (ub a)) b) -/ ring
      --> b : ℕ →₀ ℝ;  h✝ : ¬i < MM
      --> ⊢ (2 * ((BF ov) (ub (ng + (i - MM)))) (γ j) - ((BF (grn gmm)) (ub (ng + (i - MM)))) b) / th = 1 / th * (2 * ((BF ov) (ub (ng + (i - MM)))) (γ j) - ((BF (grn gmm)) (ub (ng + (i - MM)))) b)
      · ring
    --> i j : ℕ  ⊢ ∑ l ∈ range MM, Lm i l * Wm j l = … - …
    simp only [wm]; generalize ν j = b; simp only [ν,cb_l,mul_sum,← sum_add_distrib,← sum_sub_distrib]; congr! 1; /-> b : ℕ →₀ ℝ;  a✝ : x✝ ∈ range MM  ⊢ Lm i x✝ * (2 * dl x✝ j + (2 / th - 2) * ((BF ov) (φ x✝)) (γ j) - (2 * ((BF (grn gmm)) (φ x✝)) (β j) + ((BF (grn gmm)) (φ x✝)) b) / th) = 2 * (Lm i x✝ * dl x✝ j) + (2 / th - 2) * (Lm i x✝ * ((BF ov) (φ x✝)) (γ j)) - 1 / th * (2 * (Lm i x✝ * ((BF (grn gmm)) (φ x✝)) (β j)) + Lm i x✝ * ((BF (grn gmm)) (φ x✝)) b) -/ ring
  have zn : quad (MM+nb) (fun i j => ∑ l ∈ range MM, Lm i l*dl l j) x = Zu u (cb (MM+nb) x ν) := by
    simp only [quad,cb_r,ν,mul_sum,sum_mul]; refine sum_congr rfl fun i _ => ?_; rw [sum_comm]; refine sum_congr rfl fun j hj => ?_
    --> i : ℕ;  x✝ : i ∈ range (MM + nb);  j : ℕ;  hj : j ∈ range MM
    --> ⊢ ∑ x_1 ∈ range (MM + nb), x i * (Lm i j * dl j x_1) * x x_1 = x i * (Lm i j * (Zu u) (φ j))
    rw [mem_range] at hj
    --> hj : j < MM
    have : x j = Zu u (φ j) := by
      simp (disch:=fun_prop) only [x,jn,hj,if_true,z,phi_0 O H hj,φ,cb_r,Zu,LC_u,sum_mul,mul_assoc,integral_finsetSum,integral_const_mul]
    simp [dl,show j<MM+nb by omega,this,mul_assoc]
  rw [quad_add,D,Q,ex] at P
  simp only [quad_add,quad_sub,quad_mul,zn,← cb_q,g] at P
  have wb : W (cb (MM+nb) x β) = (∑ a ∈ range 4, nz a*W (s a)+(e0+gmm^2/2)*W (s 4))+(∑ k ∈ range na, t k*((∫ y, pr (ng+k) y*u y)-∑ j ∈ range MM, Sg (ng+k) j*z j)+∑ k ∈ range (nw*4), W (ub (W0+k))^2/wmi k) := by
    rw [cb_jn,map_add]; congr 1
    --> ⊢ W (cb MM z l) = ∑ a ∈ range 4, nz a * W (s a) + (e0 + gmm ^ 2 / 2) * W (s 4)
    · simp only [sum_range_succ,sum_range_zero,zero_add,s,cb_r,l,gX,ld,mul_sum,← sum_add_distrib]; congr! 2; ring
    --> ⊢ W (cb nb (jn na t ξ) fun k => ub (ng + k)) = … + …
    rw [cb_r,nb,sum_jn _ _ _ _ fun x k => x*W (ub (ng+k))]; congr! 2
    --> x✝ : ℕ;  a✝ : x✝ ∈ range na
    --> ⊢ t x✝ * W (ub (ng + x✝)) = t x✝ * ((∫ (y : Space), pr (ng + x✝) y * u y) - ∑ j ∈ range MM, Sg (ng + x✝) j * z j)
    · simp only [We,s,cb_r,Zu,LC_u,Sg_e,mul_comm (z _)]
    --> x✝ : ℕ;  a✝ : x✝ ∈ range (nw * 4)  ⊢ ξ x✝ * W (ub (ng + (na + x✝))) = W (ub (W0 + x✝)) ^ 2 / wmi x✝
    · simp only [ξ,W0,add_assoc]; /-> ⊢ W (ub (ng + (na + x✝))) / wmi x✝ * W (ub (ng + (na + x✝))) = W (ub (ng + (na + x✝))) ^ 2 / wmi x✝ -/ ring
  have wn := We (cb (MM+nb) x ν)
  --> wn : W (cb (MM + nb) x ν) = (Zu u) (cb (MM + nb) x ν) - ((BF ov) (cb (MM + nb) x ν)) (s 4)
  simp only [map_add,LinearMap.add_apply,BF_c (grn_c gmm) (cb _ x β) (cb _ x ν)] at A
  simp only [W,z] at A P wb wn
  --> wn : (Zu u - (BF ov).flip (s 4)) (cb (MM + nb) x ν) = …
  --> wb : (Zu u - (BF ov).flip (s 4)) (cb (MM + nb) x β) = ∑ x ∈ range 4, nz x * (Zu u - (BF ov).flip (s 4)) (s x) + (e0 + gmm ^ 2 / 2) * (Zu u - (BF ov).flip (s 4)) (s 4) + (∑ x ∈ range na, t x * ((∫ (y : Space), pr (ng + x) y * u y) - ∑ x_1 ∈ range MM, Sg (ng + x) x_1 * ∫ (y : Space), phi 0 x_1 y * u y) + ∑ x ∈ range (nw * 4), (Zu u - (BF ov).flip (s 4)) (ub (W0 + x)) ^ 2 / wmi x)
  linear_combination A+P-2*wb-2*wn
end B
end
end

-- Module Rdm
section
noncomputable section
namespace B
open QM Numerics Finset
open SpinOrbitals (δ)
def Ps {ι : Type} [Fintype ι] (A : ι → ι → ℝ) := ∀ x : ι → ℝ, 0 ≤ ∑ a, ∑ b, x a*x b*A a b
section
variable {ι : Type} [Fintype ι] {A C : ι → ι → ℝ}
lemma Ps.op (T : Module.End ℝ Fock) (h : ∀ u, 0 ≤ inner ℝ u (T u)) (v : ι → Fock) : Ps fun a b => inner ℝ (v a) (T (v b)) := fun x => by
  --> ⊢ 0 ≤ ∑ a, ∑ b, x a * x b * (fun a b => inner ℝ (v a) (T (v b))) a b
  have := h (∑ a, x a • v a); rw [sum_inner] at this
  --> this : 0 ≤ ∑ i, inner ℝ (x i • v i) (T (∑ a, x a • v a))
  simp only [real_inner_smul_left] at this
  --> this : 0 ≤ ∑ x_1, x x_1 * inner ℝ (v x_1) (T (∑ a, x a • v a))
  simpa only [map_sum,map_smul,inner_sum,real_inner_smul_right,mul_sum,mul_assoc] using this
lemma Ps.gram (v : ι → Fock) : Ps fun a b => inner ℝ (v a) (v b) := Ps.op 1 (fun _ => real_inner_self_nonneg) v
lemma Ps.add (a : Ps A) (c : Ps C) : Ps fun a b => A a b+C a b := fun x => by simpa only [mul_add,sum_add_distrib] using add_nonneg (a x) (c x)
lemma Ps.cg (a : Ps A) (h : ∀ a b, A a b = C a b) : Ps C := by simpa only [Ps,h] using a
lemma Ps.two {A : Fin 2 → ι → ι → ℝ} (h : ∀ s, Ps (A s)) : Ps fun a b => A 0 a b+A 1 a b := (h 0).add (h 1)
end
variable (m : QM.SpinOrbitals (·%2) (spinCount 6 3)) {n : ℕ}
def md (s : Fin 2) (p : Fin n) : ℕ := 2*p+s
def de (p q : Fin n) : ℝ := if p=q then 1 else 0
lemma de_md (s t) (p q : Fin n) : δ (md s p) (md t q) = if s=t then de p q else 0 := by
  unfold δ md de; /-> ⊢ (if 2 * ↑p + ↑s = 2 * ↑q + ↑t then 1 else 0) = if s = t then if p = q then 1 else 0 else 0 -/ split_ifs <;> first | rfl | omega
def G₁ (p q : Fin n) := ∑ s, m.γ (md s p) (md s q)
def G₂ (p q r u : Fin n) := ∑ s, ∑ t, m.Γ (md s p) (md t q) (md s r) (md t u)
lemma free : ∃ (F : ℕ → ℕ → ℕ → ℕ → ℝ) (f : ℕ → ℕ → ℝ), (∀ p q r s, m.Γ p q r s = F p q r s-F q p r s-F p q s r+F q p s r+F r s p q-F r s q p-F s r p q+F s r q p) ∧ ∀ p q, m.γ p q = f p q+f q p := by
  refine ⟨fun p q r s => m.Γ p q r s/8, fun p q => m.γ p q/2, fun p q r s => ?_, fun p q => by linarith [m.γ_comm p q]⟩
  --> p q r s : ℕ
  --> ⊢ m.Γ p q r s = (fun p q r s => m.Γ p q r s / 8) p q r s - (fun p q r s => m.Γ p q r s / 8) q p r s - (fun p q r s => m.Γ p q r s / 8) p q s r + (fun p q r s => m.Γ p q r s / 8) q p s r + (fun p q r s => m.Γ p q r s / 8) r s p q - (fun p q r s => m.Γ p q r s / 8) r s q p - (fun p q r s => m.Γ p q r s / 8) s r p q + (fun p q r s => m.Γ p q r s / 8) s r q p
  simp only [m.Γ_comm r s, m.Γ_comm s r]
  --> ⊢ m.Γ p q r s = m.Γ p q r s / 8 - m.Γ q p r s / 8 - m.Γ p q s r / 8 + m.Γ q p s r / 8 + m.Γ p q r s / 8 - m.Γ q p r s / 8 - m.Γ p q s r / 8 + m.Γ q p s r / 8
  linarith [m.Γ_swap_left p q r s, m.Γ_swap_left p q s r, m.Γ_swap_right p q r s]
lemma G₂_s (p q r s : Fin n) : G₂ m q p s r = G₂ m p q r s ∧ G₂ m r s p q = G₂ m p q r s := by
  obtain ⟨F,f,a,b⟩ := free m; simp only [G₂,Fin.sum_univ_two,a]; /-> F : ℕ → ℕ → ℕ → ℕ → ℝ;  f : ℕ → ℕ → ℝ;  a : ∀ (p q r s : ℕ), m.Γ p q r s = F p q r s - F q p r s - F p q s r + F q p s r + F r s p q - F r s q p - F s r p q + F s r q p;  b : ∀ (p q : ℕ), m.γ p q = f p q + f q p  ⊢ (long) -/ constructor <;> ring
lemma ac_i (p u v) : inner ℝ (m.c p u) (m.c p v) = inner ℝ u v-inner ℝ (m.a p u) (m.a p v) := by simp [m.inner_c,δ]
lemma G₂_b (p q r s : Fin n) : |G₂ m p q r s| ≤ 4 := by
  have a (p u) : inner ℝ (m.a p u) (m.a p u) ≤ inner ℝ u u := by linarith [ac_i m p u u, real_inner_self_nonneg (x:=m.c p u)]
  have b (p q) : ‖m.a q (m.a p m.Ψ)‖ ≤ 1 := by
    have := ((a q _).trans (a p _)).trans m.normal.le; rw [real_inner_self_eq_norm_sq] at this; /-> this : ‖(m.a q) ((m.a p) m.Ψ)‖ ^ 2 ≤ 1 -/ nlinarith
  have c (p q r s) : |m.Γ p q r s| ≤ 1 := (abs_real_inner_le_norm _ _).trans (mul_le_one₀ (b ..) (norm_nonneg _) (b ..))
  exact (abs_sum_le_sum_abs _ _).trans ((sum_le_sum fun _ _ => (abs_sum_le_sum_abs _ _).trans (sum_le_sum fun _ _ => c ..)).trans (by norm_num))
abbrev F4 (n) := Fin n → Fin n → Fin n → Fin n → ℝ
section
variable (G : F4 n) (g : Fin n → Fin n → ℝ) (o : ℝ)
def cQ (p q r s : Fin n) := (4*(de p r*de q s)-2*(de p s*de q r))*o-2*de p r*g s q-2*de q s*g r p+de p s*g r q+de q r*g s p+G p q r s
def cS (p q r s : Fin n) := de q s*g p r+G p s q r
def cT (p q r s : Fin n) := 3*de q s*g p r-2*G p s r q-G p s q r
def cX (p q : Fin n) := 5*g p q-∑ r, G p r q r
def cH (p q : Fin n) := 2*de p q*(6*o-∑ r, g r r)-cX G g p q
def cNn := 30*o-10*∑ r, g r r+∑ r, ∑ s, G r s r s
def cU (p q r s t u : Fin n) := de r u*G p q s t+(2*(de p s*de q t)-de p t*de q s)*g r u+2*de p s*G r t q u-de q t*G r s u p-de p t*G r s q u-de q s*G r t p u
def cC (p q r s : Fin n) := 2*de p s*g r q-de q s*g r p-G s r p q
def cUU : (Fin n×Fin n×Fin n)⊕Fin n⊕Fin n → (Fin n×Fin n×Fin n)⊕Fin n⊕Fin n → ℝ
  | .inl x, .inl y => cU G g x.1 x.2.1 x.2.2 y.1 y.2.1 y.2.2
  | .inl x, .inr (.inl s) | .inr (.inl s), .inl x => G s x.2.2 x.1 x.2.1
  | .inl x, .inr (.inr s) | .inr (.inr s), .inl x => cC G g x.1 x.2.1 x.2.2 s
  | .inr (.inl s), .inr (.inl t) => g s t
  | .inr (.inr s), .inr (.inr t) => 2*de s t*o-g s t
  | .inr (.inl _), .inr (.inr _) | .inr (.inr _), .inr (.inl _) => 0
end
lemma pQ : Ps fun x y : Fin n×Fin n => cQ (G₂ m) (G₁ m) 1 x.1 x.2 y.1 y.2 := by
  obtain ⟨F,f,a,b⟩ := free m
  --> F : ℕ → ℕ → ℕ → ℕ → ℝ;  f : ℕ → ℕ → ℝ
  --> a : ∀ (p q r s : ℕ), m.Γ p q r s = F p q r s - F q p r s - F p q s r + F q p s r + F r s p q - F r s q p - F s r p q + F s r q p
  --> b : ∀ (p q : ℕ), m.γ p q = f p q + f q p
  refine (Ps.two fun s => .two fun t => .gram fun x : Fin n×Fin n => m.c (md s x.1) (m.c (md t x.2) m.Ψ)).cg fun x y => ?_
  --> x y : Fin n × Fin n
  --> ⊢ inner ℝ ((m.c (md 0 x.1)) ((m.c (md 0 x.2)) m.Ψ)) ((m.c (md 0 y.1)) ((m.c (md 0 y.2)) m.Ψ)) + inner ℝ ((m.c (md 0 x.1)) ((m.c (md 1 x.2)) m.Ψ)) ((m.c (md 0 y.1)) ((m.c (md 1 y.2)) m.Ψ)) + (inner ℝ ((m.c (md 1 x.1)) ((m.c (md 0 x.2)) m.Ψ)) ((m.c (md 1 y.1)) ((m.c (md 0 y.2)) m.Ψ)) + inner ℝ ((m.c (md 1 x.1)) ((m.c (md 1 x.2)) m.Ψ)) ((m.c (md 1 y.1)) ((m.c (md 1 y.2)) m.Ψ))) = cQ (G₂ m) (G₁ m) 1 x.1 x.2 y.1 y.2
  simp [m.Q,de_md,cQ,G₁,G₂,a,b]; ring
lemma pS : Ps fun x y : Fin n×Fin n => cS (G₂ m) (G₁ m) x.1 x.2 y.1 y.2 := by
  obtain ⟨F,f,a,b⟩ := free m
  --> F : ℕ → ℕ → ℕ → ℕ → ℝ;  f : ℕ → ℕ → ℝ
  --> a : ∀ (p q r s : ℕ), m.Γ p q r s = F p q r s - F q p r s - F p q s r + F q p s r + F r s p q - F r s q p - F s r p q + F s r q p
  --> b : ∀ (p q : ℕ), m.γ p q = f p q + f q p
  refine (Ps.gram fun x : Fin n×Fin n => ∑ s, m.c (md s x.2) (m.a (md s x.1) m.Ψ)).cg fun x y => ?_
  --> x y : Fin n × Fin n
  --> ⊢ inner ℝ (∑ s, (m.c (md s x.2)) ((m.a (md s x.1)) m.Ψ)) (∑ s, (m.c (md s y.2)) ((m.a (md s y.1)) m.Ψ)) = cS (G₂ m) (G₁ m) x.1 x.2 y.1 y.2
  simp [inner_add_left,inner_add_right,m.G,de_md,cS,G₁,G₂,a,b]; ring
lemma pT : Ps fun x y : Fin n×Fin n => cT (G₂ m) (G₁ m) x.1 x.2 y.1 y.2 := by
  obtain ⟨F,f,a,b⟩ := free m
  --> F : ℕ → ℕ → ℕ → ℕ → ℝ;  f : ℕ → ℕ → ℝ
  --> a : ∀ (p q r s : ℕ), m.Γ p q r s = F p q r s - F q p r s - F p q s r + F q p s r + F r s p q - F r s q p - F s r p q + F s r q p
  --> b : ∀ (p q : ℕ), m.γ p q = f p q + f q p
  let v (s t) (x : Fin n×Fin n) := m.c (md s x.2) (m.a (md t x.1) m.Ψ)
  refine ((Ps.gram fun x => v 0 0 x-v 1 1 x).add (.two fun _ => (Ps.gram (v 0 1)).add (.gram (v 1 0)))).cg fun x y => ?_
  --> x y : Fin n × Fin n
  --> ⊢ inner ℝ (v 0 0 x - v 1 1 x) (v 0 0 y - v 1 1 y) + (inner ℝ (v 0 1 x) (v 0 1 y) + inner ℝ (v 1 0 x) (v 1 0 y) + (inner ℝ (v 0 1 x) (v 0 1 y) + inner ℝ (v 1 0 x) (v 1 0 y))) = cT (G₂ m) (G₁ m) x.1 x.2 y.1 y.2
  simp [v,inner_sub_left,inner_sub_right,m.G,de_md,cT,G₁,G₂,a,b]; ring
lemma adj' (p u v) : inner ℝ u (m.c p v) = inner ℝ (m.a p u) v := by rw [real_inner_comm, m.adjoint, real_inner_comm]
lemma ga_e (p q) : inner ℝ (m.a p m.Ψ) (m.a q m.Ψ) = m.γ p q := rfl
lemma Gam_e (p q r s) : inner ℝ (m.a q (m.a p m.Ψ)) (m.a s (m.a r m.Ψ)) = m.Γ p q r s := rfl
lemma pU : Ps (cUU (n:=n) (G₂ m) (G₁ m) 1) := by
  obtain ⟨F,f,a,b⟩ := free m
  --> F : ℕ → ℕ → ℕ → ℕ → ℝ;  f : ℕ → ℕ → ℝ
  --> a : ∀ (p q r s : ℕ), m.Γ p q r s = F p q r s - F q p r s - F p q s r + F q p s r + F r s p q - F r s q p - F s r p q + F s r q p
  --> b : ∀ (p q : ℕ), m.γ p q = f p q + f q p
  have t2 (p q r s t u) := eq_sub_of_add_eq (m.T2 p q r s t u)
  --> t2 : ∀ (p q r s t u : ℕ), inner ℝ ((m.c r) ((m.a q) ((m.a p) m.Ψ))) ((m.c u) ((m.a t) ((m.a s) m.Ψ))) = δ r u * m.Γ p q s t + (δ p s * δ q t - δ p t * δ q s) * m.γ r u - δ p s * m.Γ r t u q - δ q t * m.Γ r s u p + δ p t * m.Γ r s u q + δ q s * m.Γ r t u p - inner ℝ ((m.c p) ((m.c q) ((m.a r) m.Ψ))) ((m.c s) ((m.c t) ((m.a u) m.Ψ)))
  have c1 (p q r s) : inner ℝ (m.c p (m.c q (m.a r m.Ψ))) (m.c s m.Ψ) = δ p s*m.γ r q-(δ q s*m.γ r p-m.Γ r s p q) := by
    rw [m.adjoint,m.ac,inner_sub_right,real_inner_smul_right,m.G,m.adjoint]; /-> ⊢ δ p s * inner ℝ ((m.a r) m.Ψ) ((m.a q) m.Ψ) - (δ q s * m.γ r p - m.Γ r s p q) = … -/ rfl
  have c2 (p q r s) := (real_inner_comm _ _).trans (c1 p q r s)
  --> c2 : ∀ (p q r s : ℕ), inner ℝ ((m.c s) m.Ψ) ((m.c p) ((m.c q) ((m.a r) m.Ψ))) = δ p s * m.γ r q - (δ q s * m.γ r p - m.Γ r s p q)
  have c3 (p q r s) : inner ℝ (m.c r (m.a q (m.a p m.Ψ))) (m.a s m.Ψ) = m.Γ p q s r := m.adjoint ..
  have c4 (p q r s) := (real_inner_comm _ _).trans (c3 p q r s)
  --> c4 : ∀ (p q r s : ℕ), inner ℝ ((m.a s) m.Ψ) ((m.c r) ((m.a q) ((m.a p) m.Ψ))) = m.Γ p q s r
  refine (Ps.two fun s => (Ps.gram (Sum.elim (fun x : Fin n×Fin n×Fin n => ∑ t, m.c (md t x.2.2) (m.a (md t x.2.1) (m.a (md s x.1) m.Ψ))) (Sum.elim (fun p : Fin n => m.a (md s p) m.Ψ) fun _ : Fin n => 0))).add
    (.gram (Sum.elim (fun x : Fin n×Fin n×Fin n => ∑ t, m.c (md s x.1) (m.c (md t x.2.1) (m.a (md t x.2.2) m.Ψ))) (Sum.elim (fun _ => 0) fun p : Fin n => m.c (md s p) m.Ψ)))).cg ?_
  rintro (x|x|x) (y|y|y) <;>
    simp only [Sum.elim_inl,Sum.elim_inr,Fin.sum_univ_two,inner_add_left,inner_add_right,inner_zero_left,inner_zero_right,t2,c1,c2,c3,c4,m.inner_c _ _ m.Ψ m.Ψ,m.normal,ga_e,cUU,cU,cC,G₁,G₂,de_md,if_true,show ((0:Fin 2)=1)=False by decide,show ((1:Fin 2)=0)=False by decide,if_false,a,b] <;> ring
def Nop (k : ℕ) : Module.End ℝ Fock := ∑ p ∈ range k, m.c p*m.a p
lemma s2n (f : ℕ → ℝ) : ∑ p ∈ range (n*2), f p = ∑ p : Fin n, (f (md 0 p)+f (md 1 p)) := by
  have := sum_range_div_mod n 2 fun a b => f (2*a+b)
  --> this : ∑ p ∈ range (n * 2), f (2 * (p / 2) + p % 2) = ∑ i ∈ range n, ∑ j ∈ range 2, f (2 * i + j)
  simp only [Nat.div_add_mod] at this; rw [this,sum_range]; /-> this : ∑ x ∈ range (n * 2), f x = ∑ i ∈ range n, ∑ j ∈ range 2, f (2 * i + j)  ⊢ ∑ i, ∑ j ∈ range 2, f (2 * ↑i + j) = ∑ p, (f (md 0 p) + f (md 1 p)) -/ simp [sum_range_succ,md]
def Out (n : ℕ) := m.total 0+m.total 1-Nop m (n*2)
lemma Out_n (u) : 0 ≤ inner ℝ u (Out m n u) := by
  have a := m.le_total 0 ((range (n*2)).filter (·%2=0)) u (by simp)
  --> a : ∑ p ∈ range (n * 2) with p % 2 = 0, inner ℝ ((m.a p) u) ((m.a p) u) ≤ inner ℝ u ((m.total 0) u)
  have b := m.le_total 1 ((range (n*2)).filter (¬·%2=0)) u (by simp)
  --> b : ∑ p ∈ range (n * 2) with ¬p % 2 = 0, inner ℝ ((m.a p) u) ((m.a p) u) ≤ inner ℝ u ((m.total 1) u)
  have := add_le_add a b; rw [sum_filter_add_sum_filter_not] at this
  --> this : ∑ x ∈ range (n * 2), inner ℝ ((m.a x) u) ((m.a x) u) ≤ inner ℝ u ((m.total 0) u) + inner ℝ u ((m.total 1) u)
  simpa [Out,Nop,inner_sub_right,inner_add_right,inner_sum,adj'] using this
lemma Out_e (u v) : inner ℝ u (Out m n v) = inner ℝ u (m.total 0 v+m.total 1 v)-∑ p : Fin n, (inner ℝ (m.a (md 0 p) u) (m.a (md 0 p) v)+inner ℝ (m.a (md 1 p) u) (m.a (md 1 p) v)) := by
  simp [Out,Nop,inner_sub_right,inner_sum,adj',s2n]
lemma tot_a (p) : m.total 0 (m.a p m.Ψ)+m.total 1 (m.a p m.Ψ) = (5:ℝ) • m.a p m.Ψ := …  -- left out, as it's much like another proof
lemma tot_c (p) : m.total 0 (m.c p m.Ψ)+m.total 1 (m.c p m.Ψ) = (7:ℝ) • m.c p m.Ψ := …  -- left out, as it's much like another proof
lemma pX : Ps (cX (n:=n) (G₂ m) (G₁ m)) := (Ps.two fun s => .op _ (Out_n (n:=n) m) fun p : Fin n => m.a (md s p) m.Ψ).cg fun p q => by
  --> ⊢ inner ℝ ((m.a (md 0 p)) m.Ψ) ((Out m n) ((m.a (md 0 q)) m.Ψ)) + inner ℝ ((m.a (md 1 p)) m.Ψ) ((Out m n) ((m.a (md 1 q)) m.Ψ)) = cX (G₂ m) (G₁ m) p q
  simp only [Out_e,tot_a,real_inner_smul_right,ga_e,Gam_e,cX,G₁,G₂,Fin.sum_univ_two,sum_add_distrib]; ring
lemma pH : Ps (cH (n:=n) (G₂ m) (G₁ m) 1) := (Ps.two fun s => .op _ (Out_n (n:=n) m) fun p : Fin n => m.c (md s p) m.Ψ).cg fun p q => by
  --> ⊢ inner ℝ ((m.c (md 0 p)) m.Ψ) ((Out m n) ((m.c (md 0 q)) m.Ψ)) + inner ℝ ((m.c (md 1 p)) m.Ψ) ((Out m n) ((m.c (md 1 q)) m.Ψ)) = cH (G₂ m) (G₁ m) 1 p q
  obtain ⟨F,f,a,b⟩ := free m
  --> F : ℕ → ℕ → ℕ → ℕ → ℝ;  f : ℕ → ℕ → ℝ
  --> a : ∀ (p q r s : ℕ), m.Γ p q r s = F p q r s - F q p r s - F p q s r + F q p s r + F r s p q - F r s q p - F s r p q + F s r q p
  --> b : ∀ (p q : ℕ), m.γ p q = f p q + f q p
  simp only [Out_e,tot_c,m.ac,inner_sub_left,inner_sub_right,real_inner_smul_right,real_inner_smul_left,m.G,m.inner_c _ _ m.Ψ m.Ψ,m.normal]
  simp only [m.adjoint,adj',ga_e,de_md,cH,cX,G₁,G₂,Fin.sum_univ_two]
  by_cases h : p=q
  --> h : p = q  ⊢ (long)
  · subst h; simp [de,a,b,sum_add_distrib]; ring
  --> h : ¬p = q  ⊢ (long)
  · simp [de,a,b,sum_add_distrib,h,Ne.symm h]; ring
lemma integ (k : ℕ) : ∀ (z : ℤ) (u), 0 ≤ inner ℝ (Nop m k u) (Nop m k u)+(1-2*z)*inner ℝ u (Nop m k u)+z*(z-1)*inner ℝ u u := by
  induction k with
  --> ⊢ ∀ (z : ℤ) (u : Fock), 0 ≤ inner ℝ ((Nop m 0) u) ((Nop m 0) u) + (1 - 2 * ↑z) * inner ℝ u ((Nop m 0) u) + ↑z * (↑z - 1) * inner ℝ u u
  | zero => intro z u
            --> z : ℤ;  u : Fock
            have : (0:ℝ) ≤ z*(z-1) := by norm_cast; /-> ⊢ 0 ≤ z * (z - 1) -/ nlinarith [Int.le_self_sq z]
            simpa [Nop] using mul_nonneg this (sq_nonneg ‖u‖)
  | succ k ih =>
    --> ih : ∀ (z : ℤ) (u : Fock), 0 ≤ inner ℝ ((Nop m k) u) ((Nop m k) u) + (1 - 2 * ↑z) * inner ℝ u ((Nop m k) u) + ↑z * (↑z - 1) * inner ℝ u u
    --> ⊢ ∀ (z : ℤ) (u : Fock), 0 ≤ inner ℝ ((Nop m (k + 1)) u) ((Nop m (k + 1)) u) + (1 - 2 * ↑z) * inner ℝ u ((Nop m (k + 1)) u) + ↑z * (↑z - 1) * inner ℝ u u
    intro z u
    --> z : ℤ;  u : Fock
    have a : Nop m k (m.a k u) = m.a k (Nop m k u) := by
      simp only [Nop,LinearMap.sum_apply,map_sum]; refine sum_congr rfl fun p h => ?_
      --> p : ℕ;  h : p ∈ range k  ⊢ (m.c p * m.a p) ((m.a k) u) = (m.a k) ((m.c p * m.a p) u)
      simp [m.ac,δ,(mem_range.1 h).ne',m.aa p k]
    have c : Nop m k (m.c k u) = m.c k (Nop m k u) := by
      simp only [Nop,LinearMap.sum_apply,map_sum]; refine sum_congr rfl fun p h => ?_
      --> p : ℕ;  h : p ∈ range k  ⊢ (m.c p * m.a p) ((m.c k) u) = (m.c k) ((m.c p * m.a p) u)
      simp [m.ac,δ,(mem_range.1 h).ne,m.cc p k]
    have e : inner ℝ (m.a k (m.a k u)) (m.a k (m.a k u)) = 0 := by
      have := congrArg (inner ℝ (m.a k (m.a k u))) (m.aa k k u); rw [inner_neg_right] at this; /-> this : inner ℝ ((m.a k) ((m.a k) u)) ((m.a k) ((m.a k) u)) = -inner ℝ ((m.a k) ((m.a k) u)) ((m.a k) ((m.a k) u)) -/ linarith
    have := add_nonneg (ih z (m.c k u)) (ih (z-1) (m.a k u))
    --> this : 0 ≤ inner ℝ ((Nop m k) ((m.c k) u)) ((Nop m k) ((m.c k) u)) + (1 - 2 * ↑z) * inner ℝ ((m.c k) u) ((Nop m k) ((m.c k) u)) + ↑z * (↑z - 1) * inner ℝ ((m.c k) u) ((m.c k) u) + (inner ℝ ((Nop m k) ((m.a k) u)) ((Nop m k) ((m.a k) u)) + (1 - 2 * ↑(z - 1)) * inner ℝ ((m.a k) u) ((Nop m k) ((m.a k) u)) + ↑(z - 1) * (↑(z - 1) - 1) * inner ℝ ((m.a k) u) ((m.a k) u))
    rw [a,c] at this; simp only [ac_i] at this
    --> this : 0 ≤ inner ℝ ((Nop m k) u) ((Nop m k) u) - inner ℝ ((m.a k) ((Nop m k) u)) ((m.a k) ((Nop m k) u)) + (1 - 2 * ↑z) * (inner ℝ u ((Nop m k) u) - inner ℝ ((m.a k) u) ((m.a k) ((Nop m k) u))) + ↑z * (↑z - 1) * (inner ℝ u u - inner ℝ ((m.a k) u) ((m.a k) u)) + (inner ℝ ((m.a k) ((Nop m k) u)) ((m.a k) ((Nop m k) u)) + (1 - 2 * ↑(z - 1)) * inner ℝ ((m.a k) u) ((m.a k) ((Nop m k) u)) + …)
    rw [show Nop m (k+1) u = Nop m k u+m.c k (m.a k u) by simp [Nop,sum_range_succ]]
    --> ⊢ 0 ≤ inner ℝ ((Nop m k) u + (m.c k) ((m.a k) u)) ((Nop m k) u + (m.c k) ((m.a k) u)) + (1 - 2 * ↑z) * inner ℝ u ((Nop m k) u + (m.c k) ((m.a k) u)) + ↑z * (↑z - 1) * inner ℝ u u
    simp only [inner_add_left,inner_add_right,ac_i,e]; simp only [m.adjoint,adj']
    --> ⊢ 0 ≤ inner ℝ ((Nop m k) u) ((Nop m k) u) + inner ℝ ((m.a k) u) ((m.a k) ((Nop m k) u)) + (inner ℝ ((m.a k) ((Nop m k) u)) ((m.a k) u) + (inner ℝ ((m.a k) u) ((m.a k) u) - 0)) + (1 - 2 * ↑z) * (inner ℝ u ((Nop m k) u) + inner ℝ ((m.a k) u) ((m.a k) u)) + ↑z * (↑z - 1) * inner ℝ u u
    push_cast at this; /-> this : 0 ≤ … + (… + (1 - 2 * (↑z - 1)) * … + (↑z - 1) * (↑z - 1 - 1) * inner ℝ ((m.a k) u) ((m.a k) u)) -/ linarith [real_inner_comm (m.a k u) (m.a k (Nop m k u))]
lemma pN : 0 ≤ cNn (n:=n) (G₂ m) (G₁ m) 1 := by
  have := integ m (n*2) 6 m.Ψ
  --> this : 0 ≤ inner ℝ ((Nop m (n * 2)) m.Ψ) ((Nop m (n * 2)) m.Ψ) + (1 - 2 * ↑6) * inner ℝ m.Ψ ((Nop m (n * 2)) m.Ψ) + ↑6 * (↑6 - 1) * inner ℝ m.Ψ m.Ψ
  simp only [Nop,LinearMap.sum_apply,Module.End.mul_apply] at this; rw [sum_inner] at this
  --> this : 0 ≤ ∑ i ∈ range (n * 2), inner ℝ ((m.c i) ((m.a i) m.Ψ)) (∑ x ∈ range (n * 2), (m.c x) ((m.a x) m.Ψ)) + (1 - 2 * ↑6) * inner ℝ m.Ψ (∑ x ∈ range (n * 2), (m.c x) ((m.a x) m.Ψ)) + ↑6 * (↑6 - 1) * inner ℝ m.Ψ m.Ψ
  simp only [inner_sum,m.G,m.normal] at this
  --> this : 0 ≤ ∑ x ∈ range (n * 2), ∑ x_1 ∈ range (n * 2), (δ x x_1 * m.γ x x_1 - m.Γ x x_1 x_1 x) + (1 - 2 * ↑6) * ∑ i ∈ range (n * 2), inner ℝ m.Ψ ((m.c i) ((m.a i) m.Ψ)) + ↑6 * (↑6 - 1) * 1
  have e (p q) : m.Γ p q q p = -m.Γ p q p q := m.Γ_swap_right ..
  simp only [e,adj',ga_e] at this
  --> this : 0 ≤ ∑ x ∈ range (n * 2), ∑ x_1 ∈ range (n * 2), (δ x x_1 * m.γ x x_1 - -m.Γ x x_1 x x_1) + (1 - 2 * ↑6) * ∑ i ∈ range (n * 2), m.γ i i + ↑6 * (↑6 - 1) * 1
  simp [s2n,de_md,de,sum_add_distrib] at this
  --> this : 0 ≤ ∑ x, m.γ (md 0 x) (md 0 x) + ∑ x, m.γ (md 1 x) (md 1 x) + (∑ x, ∑ x_1, m.Γ (md 0 x) (md 0 x_1) (md 0 x) (md 0 x_1) + ∑ x, ∑ x_1, m.Γ (md 1 x) (md 0 x_1) (md 1 x) (md 0 x_1) + (∑ x, ∑ x_1, m.Γ (md 0 x) (md 1 x_1) (md 0 x) (md 1 x_1) + ∑ x, ∑ x_1, m.Γ (md 1 x) (md 1 x_1) (md 1 x) (md 1 x_1))) + (1 - 2 * 6) * (∑ x, m.γ (md 0 x) (md 0 x) + ∑ x, m.γ (md 1 x) (md 1 x)) + 6 * (6 - 1)
  simp only [cNn,G₁,G₂,Fin.sum_univ_two,sum_add_distrib]; /-> ⊢ 0 ≤ 30 * 1 - 10 * (∑ x, m.γ (md 0 x) (md 0 x) + ∑ x, m.γ (md 1 x) (md 1 x)) + (∑ x, ∑ x_1, m.Γ (md 0 x) (md 0 x_1) (md 0 x) (md 0 x_1) + ∑ x, ∑ x_1, m.Γ (md 1 x) (md 0 x_1) (md 1 x) (md 0 x_1) + (∑ x, ∑ x_1, m.Γ (md 0 x) (md 1 x_1) (md 0 x) (md 1 x_1) + ∑ x, ∑ x_1, m.Γ (md 1 x) (md 1 x_1) (md 1 x) (md 1 x_1))) -/ linarith
end B
end
end

-- Module Sos
def Sos.Facts : Prop :=
  (((Numerics.«rk» (Numerics.«rb» (0 : ℕ))) = (0 : ℕ)) ∧ (((0 : ℝ) ≤ (Numerics.«cN»)) ∧ ((((Numerics.«EL») + Numerics.«Y0») + ((((Nat.cast (Numerics.«MM») : ℝ)) ^ (4 : ℕ)) * Numerics.«tol»)) ≤ (Numerics.«enuc» + ((6 : ℝ) * (Numerics.«e0»)))))) ∧
  (Numerics.psd (Numerics.«MM») fun «p» «q» : ℕ => ((Numerics.«H1» «p» «q») - (Numerics.«Y1» «p» «q»))) ∧
  (∀ «q» : ℕ, «q» < (Numerics.«MM») → (∀ «p» : ℕ, «p» < (Numerics.«MM») → (∀ «r» : ℕ, «r» < (if («q» ≤ «p») then («p» + (1 : ℕ)) else (0 : ℕ)) → (∀ «s» : ℕ, «s» < («p» + (1 : ℕ)) → ((|(Numerics.«Rs» «p» «q» «r» «s»)|) ≤ Numerics.«tol»))))) ∧
  True
section
noncomputable section
namespace B
open QM Numerics Finset
lemma Kr_e (i j) : Kr i j = if rb i=rb j then ∑ k ∈ range (rk (rb i)), XX (rb i) (rl i) k*XX (rb i) (rl j) k else 0 := by
  unfold Kr; split_ifs with a b; simp [Gm,b]; simp [Gm,le_of_not_ge b,a,mul_comm]; /-> a : ¬rb i = rb j  ⊢ 0 = 0 -/ rfl
lemma Kr_c (i j) : Kr i j = Kr j i := by
  by_cases h : rb i=rb j; simp [Kr_e,h,mul_comm]; /-> h : ¬rb i = rb j -/ simp [Kr_e,h,Ne.symm h]
lemma Ps.kr {ι} [Fintype ι] {A : ι → ι → ℝ} (h : Ps A) (r : ι → ℕ) (e : ι → ℝ) : 0 ≤ ∑ a, ∑ b, Kr (r a) (r b)*(e a*e b)*A a b := by
  have := sum_nonneg fun c (_ : c ∈ univ.image fun a => rb (r a)) => sum_nonneg fun k (_ : k ∈ range (rk c)) => h fun a => if rb (r a)=c then XX c (rl (r a)) k*e a else 0
  --> this : 0 ≤ ∑ i ∈ image (fun a => rb (r a)) univ, ∑ i_1 ∈ range (rk i), ∑ a, ∑ b, ((if rb (r a) = i then XX i (rl (r a)) i_1 * e a else 0) * if rb (r b) = i then XX i (rl (r b)) i_1 * e b else 0) * A a b
  refine this.trans_eq ?_
  --> ⊢ ∑ i ∈ image (fun a => rb (r a)) univ, ∑ i_1 ∈ range (rk i), ∑ a, ∑ b, ((if rb (r a) = i then XX i (rl (r a)) i_1 * e a else 0) * if rb (r b) = i then XX i (rl (r b)) i_1 * e b else 0) * A a b = …
  simp only [sum_comm (s:=range _) (t:=univ), sum_comm (s:=image _ _) (t:=univ)]
  --> ⊢ ∑ x, ∑ y, ∑ x_1 ∈ image (fun a => rb (r a)) univ, ∑ x_2 ∈ range (rk x_1), ((if rb (r x) = x_1 then XX x_1 (rl (r x)) x_2 * e x else 0) * if rb (r y) = x_1 then XX x_1 (rl (r y)) x_2 * e y else 0) * A x y = …
  congr! 2 with a _ b _
  --> a : ι;  a✝¹ : a ∈ univ;  b : ι;  a✝ : b ∈ univ
  --> ⊢ ∑ x ∈ image (fun a => rb (r a)) univ, ∑ x_1 ∈ range (rk x), ((if rb (r a) = x then XX x (rl (r a)) x_1 * e a else 0) * if rb (r b) = x then XX x (rl (r b)) x_1 * e b else 0) * A a b = …
  rw [sum_eq_single_of_mem (rb (r a)) (by simp) fun c _ h => by simp [h.symm], Kr_e]
  --> ⊢ ∑ x ∈ range (rk (rb (r a))), ((if rb (r a) = rb (r a) then XX (rb (r a)) (rl (r a)) x * e a else 0) * if rb (r b) = rb (r a) then XX (rb (r a)) (rl (r b)) x * e b else 0) * A a b = (if rb (r a) = rb (r b) then ∑ k ∈ range (rk (rb (r a))), XX (rb (r a)) (rl (r a)) k * XX (rb (r a)) (rl (r b)) k else 0) * (e a * e b) * A a b
  by_cases h : rb (r a)=rb (r b)
  --> h : rb (r a) = rb (r b)
  · simp only [h,if_true,sum_mul]; congr! 1; /-> x✝ : ℕ;  a✝ : x✝ ∈ range (rk (rb (r b)))  ⊢ XX (rb (r b)) (rl (r a)) x✝ * e a * (XX (rb (r b)) (rl (r b)) x✝ * e b) * A a b = XX (rb (r b)) (rl (r a)) x✝ * XX (rb (r b)) (rl (r b)) x✝ * (e a * e b) * A a b -/ ring
  --> h : ¬rb (r a) = rb (r b)
  · simp [h,Ne.symm h]
def Phi (G : F4 MM) (g : Fin MM → Fin MM → ℝ) (o : ℝ) :=
  (∑ p : Fin MM, ∑ q : Fin MM, ∑ r : Fin MM, ∑ s : Fin MM, (KQ p q r s*cQ G g o p q r s+KS p q r s*cS G g p q r s+KT p q r s*cT G g p q r s+2*(KA p q r s*G s r p q)+2*(KC p q r s*cC G g p q r s)+∑ t : Fin MM, ∑ u : Fin MM, KU p q r s t u*cU G g p q r s t u))+
  (∑ p : Fin MM, ∑ q : Fin MM, (KX p q*cX G g p q+KH p q*cH G g o p q+Kr (rowA p) (rowA q)*g p q+Kr (rowC p) (rowC q)*(2*de p q*o-g p q)))+cN*cNn G g o
lemma Phi_n (H : Sos.Facts) (m) : 0 ≤ Phi (G₂ m) (G₁ m) 1 := by
  have q (t) := (pQ (n:=MM) m).kr (fun x => rowQ t x.1 x.2) fun x => ep t x.1 x.2
  --> q : ∀ (t : ℕ), 0 ≤ ∑ a, ∑ b, Kr (rowQ t ↑a.1 ↑a.2) (rowQ t ↑b.1 ↑b.2) * (ep t ↑a.1 ↑a.2 * ep t ↑b.1 ↑b.2) * cQ (G₂ m) (G₁ m) 1 a.1 a.2 b.1 b.2
  have q0 := q 0; have q1 := q 1
  --> q0 : 0 ≤ ∑ a, ∑ b, Kr (rowQ 0 ↑a.1 ↑a.2) (rowQ 0 ↑b.1 ↑b.2) * (ep 0 ↑a.1 ↑a.2 * ep 0 ↑b.1 ↑b.2) * cQ (G₂ m) (G₁ m) 1 a.1 a.2 b.1 b.2
  --> q1 : 0 ≤ ∑ a, ∑ b, Kr (rowQ 1 ↑a.1 ↑a.2) (rowQ 1 ↑b.1 ↑b.2) * (ep 1 ↑a.1 ↑a.2 * ep 1 ↑b.1 ↑b.2) * cQ (G₂ m) (G₁ m) 1 a.1 a.2 b.1 b.2
  have s := (pS (n:=MM) m).kr (fun x => rowS x.1 x.2) fun _ => 1
  --> s : 0 ≤ ∑ a, ∑ b, Kr (rowS ↑a.1 ↑a.2) (rowS ↑b.1 ↑b.2) * (1 * 1) * cS (G₂ m) (G₁ m) a.1 a.2 b.1 b.2
  have t := (pT (n:=MM) m).kr (fun x => rowT x.1 x.2) fun _ => 1
  --> t : 0 ≤ ∑ a, ∑ b, Kr (rowT ↑a.1 ↑a.2) (rowT ↑b.1 ↑b.2) * (1 * 1) * cT (G₂ m) (G₁ m) a.1 a.2 b.1 b.2
  have x := (pX (n:=MM) m).kr (fun x => rowX x) fun _ => 1
  --> x : 0 ≤ ∑ a, ∑ b, Kr (rowX ↑a) (rowX ↑b) * (1 * 1) * cX (G₂ m) (G₁ m) a b
  have h := (pH (n:=MM) m).kr (fun x => rowH x) fun _ => 1
  --> h : 0 ≤ ∑ a, ∑ b, Kr (rowH ↑a) (rowH ↑b) * (1 * 1) * cH (G₂ m) (G₁ m) 1 a b
  have u := (pU (n:=MM) m).kr (Sum.elim (fun x => rU x.1 x.2.1 x.2.2) (Sum.elim (fun p => rowA p) fun p => rowC p)) fun _ => 1
  --> u : 0 ≤ ∑ a, ∑ b, Kr (Sum.elim (fun x => rU ↑x.1 ↑x.2.1 ↑x.2.2) (Sum.elim (fun p => rowA ↑p) fun p => rowC ↑p) a) (Sum.elim (fun x => rU ↑x.1 ↑x.2.1 ↑x.2.2) (Sum.elim (fun p => rowA ↑p) fun p => rowC ↑p) b) * (1 * 1) * cUU (G₂ m) (G₁ m) 1 a b
  have n := mul_nonneg H.1.2.1 (pN (n:=MM) m)
  --> n : 0 ≤ cN * cNn (G₂ m) (G₁ m) 1
  simp only [Fintype.sum_sum_type,Sum.elim_inl,Sum.elim_inr,cUU,sum_add_distrib,mul_zero,sum_const_zero,Kr_c (rowA _) (rU _ _ _),Kr_c (rowC _) (rU _ _ _)] at u
  simp only [sum_comm (s:=(univ : Finset (Fin MM))) (t:=(univ : Finset (Fin MM×Fin MM×Fin MM)))] at u
  simp only [Fintype.sum_prod_type,mul_one] at q0 q1 s t x h u
  --> q0 : 0 ≤ ∑ x, ∑ x_1, ∑ x_2, ∑ x_3, Kr (rowQ 0 ↑x ↑x_1) (rowQ 0 ↑x_2 ↑x_3) * (ep 0 ↑x ↑x_1 * ep 0 ↑x_2 ↑x_3) * cQ (G₂ m) (G₁ m) 1 x x_1 x_2 x_3
  --> q1 : 0 ≤ ∑ x, ∑ x_1, ∑ x_2, ∑ x_3, Kr (rowQ 1 ↑x ↑x_1) (rowQ 1 ↑x_2 ↑x_3) * (ep 1 ↑x ↑x_1 * ep 1 ↑x_2 ↑x_3) * cQ (G₂ m) (G₁ m) 1 x x_1 x_2 x_3
  --> s : 0 ≤ ∑ x, ∑ x_1, ∑ x_2, ∑ x_3, Kr (rowS ↑x ↑x_1) (rowS ↑x_2 ↑x_3) * cS (G₂ m) (G₁ m) x x_1 x_2 x_3
  --> t : 0 ≤ ∑ x, ∑ x_1, ∑ x_2, ∑ x_3, Kr (rowT ↑x ↑x_1) (rowT ↑x_2 ↑x_3) * cT (G₂ m) (G₁ m) x x_1 x_2 x_3
  --> x : 0 ≤ ∑ x, ∑ x_1, Kr (rowX ↑x) (rowX ↑x_1) * cX (G₂ m) (G₁ m) x x_1
  --> h : 0 ≤ ∑ x, ∑ x_1, Kr (rowH ↑x) (rowH ↑x_1) * cH (G₂ m) (G₁ m) 1 x x_1
  simp only [Phi,KQ,KS,KT,KX,KH,KU,KA,KC,sum_range_succ,sum_range_zero,zero_add,add_mul,sum_add_distrib,← mul_sum _ _ (2:ℝ),mul_one]
  linear_combination q0+q1+s+t+x+h+u+n
def Lin {ι} [Fintype ι] [DecidableEq ι] (f : (ι → ℝ) → ℝ) := ∀ w, f w = ∑ i, f (fun j => if j=i then 1 else 0)*w i
section
variable {ι : Type} [Fintype ι] [DecidableEq ι] {f g : (ι → ℝ) → ℝ}
lemma Lin.at (i : ι) : Lin fun w => w i := fun w => by simp
lemma Lin.add (a : Lin f) (b : Lin g) : Lin fun w => f w+g w := fun w => by simp only [add_mul,sum_add_distrib,← a w,← b w]
lemma Lin.sub (a : Lin f) (b : Lin g) : Lin fun w => f w-g w := fun w => by simp only [sub_mul,sum_sub_distrib,← a w,← b w]
lemma Lin.cm (c : ℝ) (a : Lin f) : Lin fun w => c*f w := fun w => by simp only [mul_assoc,← mul_sum,← a w]
lemma Lin.sum {n} {f : Fin n → (ι → ℝ) → ℝ} (a : ∀ k, Lin (f k)) : Lin fun w => ∑ k, f k w := fun w => by
  --> ⊢ (fun w => ∑ k, f k w) w = ∑ i, ((fun w => ∑ k, f k w) fun j => if j = i then 1 else 0) * w i
  simp only [sum_mul]; rw [sum_comm]; /-> ⊢ ∑ k, f k w = ∑ y, ∑ x, (f y fun j => if j = x then 1 else 0) * w x -/ exact sum_congr rfl fun k _ => a k w
end
lemma Phi_e (H : Sos.Facts) (G g) : Phi G g 1 = (∑ p : Fin MM, ∑ q : Fin MM, ∑ r : Fin MM, ∑ s : Fin MM, Y2 p q r s*G p q r s)+((∑ p : Fin MM, ∑ q : Fin MM, Y1 p q*g p q)+Y0) := by
  have L : Lin fun w : (Fin MM×Fin MM×Fin MM×Fin MM)⊕(Fin MM×Fin MM)⊕Unit → ℝ => Phi (fun p q r s => w (.inl (p,q,r,s))) (fun p q => w (.inr (.inl (p,q)))) (w (.inr (.inr ()))) := by
    simp only [Phi,cQ,cS,cT,cH,cX,cU,cC,cNn]
    repeat' with_reducible first | exact Lin.at _ | apply Lin.add | apply Lin.sub | apply Lin.cm | (apply Lin.sum; intro _)
  refine (L (Sum.elim (fun x => G x.1 x.2.1 x.2.2.1 x.2.2.2) (Sum.elim (fun x => g x.1 x.2) fun _ => 1))).trans ?_
  --> ⊢ ∑ i, ((fun w => Phi (fun p q r s => w (Sum.inl (p, q, r, s))) (fun p q => w (Sum.inr (Sum.inl (p, q)))) (w (Sum.inr (Sum.inr ())))) fun j => if j = i then 1 else 0) * Sum.elim (fun x => G x.1 x.2.1 x.2.2.1 x.2.2.2) (Sum.elim (fun x => g x.1 x.2) fun x => 1) i = …
  clear L
  simp only [Fintype.sum_sum_type,Fintype.sum_prod_type,Sum.elim_inl,Sum.elim_inr,Fintype.sum_unique,mul_one,Sum.inl.injEq,Sum.inr.injEq,reduceCtorEq,if_false,if_true,Prod.mk.injEq,ite_and]
  --> ⊢ ∑ x, ∑ x_1, ∑ x_2, ∑ x_3, Phi (fun p q r s => if p = x then if q = x_1 then if r = x_2 then if s = x_3 then 1 else 0 else 0 else 0 else 0) (fun p q => 0) 0 * G x x_1 x_2 x_3 + (∑ x, ∑ x_1, Phi (fun p q r s => 0) (fun p q => if p = x then if q = x_1 then 1 else 0 else 0) 0 * g x x_1 + Phi (fun p q r s => 0) (fun p q => 0) 1) = …
  have z (i) : Kr 0 i = 0 := by simp [Kr_e,H.1.1]
  have z' (i) : Kr i 0 = 0 := by rw [Kr_c,z]
  have Z {p q r s t u} (h : ¬(p< mU ∧ q< mU ∧ s< mU ∧ t< mU)) : KU p q r s t u = 0 := by
    unfold KU rU; /-> ⊢ Kr (if p < mU ∧ q < mU then rowU p q r else 0) (if s < mU ∧ t < mU then rowU s t u else 0) = 0 -/ split_ifs <;> first | omega | simp [z,z']
  have u0 (p q s t) : U0g p q s t = ∑ r ∈ range MM, KU p q r s t r := ite_eq_left_iff.2 fun h => by simp (disch:=omega) [Z]
  have u1 (q r t u) : U1g q r t u = U1f q r t u := ite_eq_left_iff.2 fun h => by simp (disch:=omega) [U1f,Z]
  have u2 (q r t u) : U2g q r t u = ∑ p ∈ range MM, KU q p r t p u := ite_eq_left_iff.2 fun h => by simp (disch:=omega) [Z]
  have dd (p q : Fin MM) : dl p q = de p q := by simp [dl,de,Fin.val_inj]
  refine congrArg₂ _ (sum_congr rfl fun a _ => sum_congr rfl fun b _ => sum_congr rfl fun c _ => sum_congr rfl fun d _ => congrArg (·*_) ?_) (congrArg₂ _ (sum_congr rfl fun a _ => sum_congr rfl fun b _ => congrArg (·*_) ?_) ?_)
  --> a : Fin MM;  x✝³ : a ∈ univ;  b : Fin MM;  x✝² : b ∈ univ;  c : Fin MM;  x✝¹ : c ∈ univ;  d : Fin MM
  --> x✝ : d ∈ univ
  --> ⊢ Phi (fun p q r s => if p = a then if q = b then if r = c then if s = d then 1 else 0 else 0 else 0 else 0) (fun p q => 0) 0 = Y2 ↑a ↑b ↑c ↑d
  all_goals
    simp only [Phi,cQ,cS,cT,cH,cX,cU,cC,cNn,Y2,Y1,Y0,trH,u0,u1,u2,U1f,sum_range,dd,Fin.val_inj,mul_zero,sub_zero,add_zero,zero_add,sum_const_zero,sub_mul,mul_sub,mul_add,sum_add_distrib,sum_sub_distrib]
    simp [de,← sum_mul,← mul_sum]
    try split_ifs
    all_goals ring
lemma sos (H : Sos.Facts) (m) : EL ≤ enuc+6*e0+(∑ p : Fin MM, ∑ q : Fin MM, H1 p q*G₁ m p q)+(∑ p : Fin MM, ∑ q : Fin MM, ∑ r : Fin MM, ∑ s : Fin MM, YS p q r s*G₂ m p q r s)/2 := by
  have A := Phi_n H m; rw [Phi_e H] at A
  --> A : 0 ≤ ∑ p, ∑ q, ∑ r, ∑ s, Y2 ↑p ↑q ↑r ↑s * G₂ m p q r s + (∑ p, ∑ q, Y1 ↑p ↑q * G₁ m p q + Y0)
  have B (s : Fin 2) : 0 ≤ ∑ p : Fin MM, ∑ q : Fin MM, (H1 p q-Y1 p q)*m.γ (md s p) (md s q) := by
    simpa only [sum_range,ga_e,md] using Fock.sum_inner_nonneg H.2.1 fun p => m.a (2*p+s) m.Ψ
  have B0 := B 0; have B1 := B 1
  --> B0 : 0 ≤ ∑ p, ∑ q, (H1 ↑p ↑q - Y1 ↑p ↑q) * m.γ (md 0 p) (md 0 q)
  --> B1 : 0 ≤ ∑ p, ∑ q, (H1 ↑p ↑q - Y1 ↑p ↑q) * m.γ (md 1 p) (md 1 q)
  have R (p q r s : Fin MM) : |Rs p q r s| ≤ tol := by
    have h (p q r s : Fin MM) (h : q.1 ≤ p ∧ r.1 ≤ p ∧ s.1 ≤ p) := H.2.2.1 q q.2 p p.2 r (by rw [if_pos h.1]; omega) s (by omega)
    --> h : ∀ (p q r s : Fin MM), ↑q ≤ ↑p ∧ ↑r ≤ ↑p ∧ ↑s ≤ ↑p → |Rs ↑p ↑q ↑r ↑s| ≤ tol
    obtain k|k|k|k : (q.1 ≤ p ∧ r.1 ≤ p ∧ s.1 ≤ p) ∨ (p.1 ≤ q ∧ s.1 ≤ q ∧ r.1 ≤ q) ∨ (s.1 ≤ r ∧ p.1 ≤ r ∧ q.1 ≤ r) ∨ (r.1 ≤ s ∧ q.1 ≤ s ∧ p.1 ≤ s) := by omega
    all_goals exact le_trans (le_of_eq (congrArg _ (by unfold Rs Y4; ring))) (h _ _ _ _ k)
  let Q (F : F4 MM) := ∑ p, ∑ q, ∑ r, ∑ s, F p q r s*G₂ m p q r s
  have q1 (F : F4 MM) : Q (fun p q r s => F q p s r) = Q F := by
    simp only [Q]; rw [sum_comm]; refine sum_congr rfl fun _ _ => sum_congr rfl fun _ _ => ?_; rw [sum_comm]; congr! 3; /-> x✝⁵ : Fin MM;  x✝⁴ : x✝⁵ ∈ univ;  x✝³ : Fin MM;  x✝² : x✝³ ∈ univ;  x✝¹ : Fin MM;  a✝¹ : x✝¹ ∈ univ;  x✝ : Fin MM;  a✝ : x✝ ∈ univ  ⊢ G₂ m x✝³ x✝⁵ x✝ x✝¹ = G₂ m x✝⁵ x✝³ x✝¹ x✝ -/ exact (G₂_s ..).1
  have q2 (F : F4 MM) : Q (fun p q r s => F r s p q) = Q F := by
    simp only [Q]; rw [sum_comm_cycle]; refine sum_congr rfl fun _ _ => ?_; rw [sum_comm_cycle]; congr! 4; /-> x✝⁴ : Fin MM;  x✝³ : x✝⁴ ∈ univ;  x✝² : Fin MM;  a✝² : x✝² ∈ univ;  x✝¹ : Fin MM;  a✝¹ : x✝¹ ∈ univ;  x✝ : Fin MM;  a✝ : x✝ ∈ univ  ⊢ G₂ m x✝¹ x✝ x✝⁴ x✝² = G₂ m x✝⁴ x✝² x✝¹ x✝ -/ exact (G₂_s ..).2
  let F : F4 MM := fun p q r s => YS p q r s-2*Y2 p q r s
  have e : Q (fun p q r s => Rs p q r s) = Q F+Q (fun p q r s => F q p s r)+Q (fun p q r s => F r s p q)+Q (fun p q r s => F s r q p) := by
    simp only [Q,← sum_add_distrib]; congr! 4; simp only [F,Rs,Y4]; /-> x✝³ : Fin MM;  a✝³ : x✝³ ∈ univ;  x✝² : Fin MM;  a✝² : x✝² ∈ univ;  x✝¹ : Fin MM;  a✝¹ : x✝¹ ∈ univ;  x✝ : Fin MM;  a✝ : x✝ ∈ univ  ⊢ (long) -/ ring
  rw [q1 F,q2 F,q2 fun p q r s => F q p s r,q1 F] at e
  --> e : (Q fun p q r s => Rs ↑p ↑q ↑r ↑s) = Q F + Q F + Q F + Q F
  have t : 0 ≤ tol := by norm_num [tol]
  have b : ∑ p : Fin MM, ∑ q : Fin MM, ∑ r : Fin MM, ∑ s : Fin MM, -(tol*4) ≤ Q fun p q r s => Rs p q r s :=
    sum_le_sum fun p _ => sum_le_sum fun q _ => sum_le_sum fun r _ => sum_le_sum fun s _ => neg_le_of_abs_le (by rw [abs_mul]; /-> p : Fin MM;  x✝³ : p ∈ univ;  q : Fin MM;  x✝² : q ∈ univ;  r : Fin MM;  x✝¹ : r ∈ univ;  s : Fin MM;  x✝ : s ∈ univ  ⊢ |(fun p q r s => Rs ↑p ↑q ↑r ↑s) p q r s| * |G₂ m p q r s| ≤ tol * 4 -/ exact mul_le_mul (R ..) (G₂_b ..) (abs_nonneg _) t)
  rw [e] at b
  --> b : ∑ p, ∑ q, ∑ r, ∑ s, -(tol * 4) ≤ Q F + Q F + Q F + Q F
  simp only [Q,F,sum_const,card_univ,Fintype.card_fin,nsmul_eq_mul,sub_mul,sum_sub_distrib,mul_assoc,← mul_sum] at b B0 B1
  --> B0 : 0 ≤ ∑ x, ∑ x_1, H1 ↑x ↑x_1 * m.γ (md 0 x) (md 0 x_1) - ∑ x, ∑ x_1, Y1 ↑x ↑x_1 * m.γ (md 0 x) (md 0 x_1)
  --> B1 : 0 ≤ ∑ x, ∑ x_1, H1 ↑x ↑x_1 * m.γ (md 1 x) (md 1 x_1) - ∑ x, ∑ x_1, Y1 ↑x ↑x_1 * m.γ (md 1 x) (md 1 x_1)
  simp only [G₁,Fin.sum_univ_two,mul_add,sum_add_distrib] at A ⊢
  --> A : 0 ≤ … + (∑ x, ∑ x_1, Y1 ↑x ↑x_1 * m.γ (md 0 x) (md 0 x_1) + ∑ x, ∑ x_1, Y1 ↑x ↑x_1 * m.γ (md 1 x) (md 1 x_1) + Y0)
  --> ⊢ EL ≤ enuc + 6 * e0 + (∑ x, ∑ x_1, H1 ↑x ↑x_1 * m.γ (md 0 x) (md 0 x_1) + ∑ x, ∑ x_1, H1 ↑x ↑x_1 * m.γ (md 1 x) (md 1 x_1)) + …
  linarith [H.1.2.2, show 0 ≤ (MM:ℝ)^4*tol by positivity]
end B
end
end

-- Module Lift
section
noncomputable section
namespace B
open QM Numerics Finset Fock
lemma dualM {ι} [Fintype ι] [DecidableEq ι] (A : Matrix ι ι ℝ) (hA : A.PosDef) (v y : ι → Fock) :
    2*∑ a, inner ℝ (y a) (v a) ≤ ∑ a, ∑ b, A⁻¹ a b*inner ℝ (v a) (v b)+∑ a, ∑ b, A a b*inner ℝ (y a) (y b) := by
  have s (a b) : A b a = A a b := hA.1.apply a b
  let w (a) := ∑ b, A⁻¹ a b • v b
  have e (a) : ∑ b, A a b • w b = v a := by
    simp only [w,smul_sum,smul_smul]; rw [sum_comm]
    --> ⊢ ∑ y, ∑ x, (A a x * A⁻¹ x y) • v y = v a
    simp [← sum_smul,← Matrix.mul_apply,A.mul_nonsing_inv hA.det_pos.ne'.isUnit,Matrix.one_apply]
  have f (a u) : ∑ b, A a b*inner ℝ u (w b) = inner ℝ u (v a) := by rw [← e]; /-> ⊢ ∑ b, A a b * inner ℝ u (w b) = inner ℝ u (∑ b, A a b • w b) -/ simp only [inner_sum,real_inner_smul_right]
  have P : 0 ≤ ∑ a, ∑ b, A a b*inner ℝ (y a-w a) (y b-w b) := by
    simpa [dotProduct,Matrix.mulVec] using (hA.posSemidef.hadamard (Matrix.posSemidef_gram ℝ fun a => y a-w a)).dotProduct_mulVec_nonneg fun _ => 1
  have g : ∑ a, ∑ b, A a b*inner ℝ (w a) (y b) = ∑ a, inner ℝ (y a) (v a) := by
    rw [sum_comm]; simp only [← f]; congr! 3; exact s ..; /-> x✝¹ : ι;  a✝¹ : x✝¹ ∈ univ;  x✝ : ι;  a✝ : x✝ ∈ univ  ⊢ inner ℝ (w x✝) (y x✝¹) = inner ℝ (y x✝¹) (w x✝) -/ exact real_inner_comm ..
  have h (a) : inner ℝ (w a) (v a) = ∑ b, A⁻¹ a b*inner ℝ (v a) (v b) := by rw [real_inner_comm]; /-> ⊢ inner ℝ (v a) (w a) = ∑ b, A⁻¹ a b * inner ℝ (v a) (v b) -/ simp only [w,inner_sum,real_inner_smul_right]
  simp only [inner_sub_left,inner_sub_right,mul_sub,sum_sub_distrib,f,g,h] at P; /-> P : 0 ≤ ∑ x, ∑ x_1, A x x_1 * inner ℝ (y x) (y x_1) - ∑ a, inner ℝ (y a) (v a) - (∑ a, inner ℝ (y a) (v a) - ∑ x, ∑ b, A⁻¹ x b * inner ℝ (v x) (v b)) -/ linarith
lemma dual {ι} [Fintype ι] {U : Type} (T : U → Prop) (A : ι → ι → ℝ) (hs : ∀ a b, A a b = A b a) (z : U → ι → ℝ) (q : U → ℝ) (Q : ℝ) (v : ι → Fock)
    (h0 : ∃ u, T u ∧ q u=0 ∧ ∀ a, z u a=0) (h : ∀ u, T u → ∀ t : ι → ℝ, 2*∑ a, t a*z u a ≤ q u+∑ a, ∑ b, t a*A a b*t b)
    (L : ∀ M : ι → ι → ℝ, (∀ u, T u → ∑ a, ∑ b, M a b*(z u a*z u b) ≤ q u) → ∑ a, ∑ b, M a b*inner ℝ (v a) (v b) ≤ Q) (y : ι → Fock) :
    2*∑ a, inner ℝ (y a) (v a) ≤ Q+∑ a, ∑ b, A a b*inner ℝ (y a) (y b) := by
  classical
  obtain ⟨u,u0,u1,u2⟩ := h0
  --> u : U;  u0 : T u;  u1 : q u = 0;  u2 : ∀ (a : ι), z u a = 0
  have P : (Matrix.of A).PosSemidef := .of_dotProduct_mulVec_nonneg (by ext a b; exact hs ..) fun t => by simpa [u1,u2,dotProduct,Matrix.mulVec,mul_sum,mul_assoc] using h u u0 t
  have E (ε : ℝ) (he : 0<ε) : 2*∑ a, inner ℝ (y a) (v a) ≤ Q+(∑ a, ∑ b, A a b*inner ℝ (y a) (y b)+ε*∑ a, inner ℝ (y a) (y a)) := by
    obtain ⟨C,hC,e⟩ : ∃ C : Matrix ι ι ℝ, C.PosDef ∧ ∀ a b, C a b = A a b+if a=b then ε else 0 := ⟨_, Matrix.PosDef.posSemidef_add P (Matrix.PosDef.diagonal fun _ => he), fun _ _ => rfl⟩
    refine (dualM C hC v y).trans (add_le_add (L _ fun u hu => ?_) (by simp [e,add_mul,sum_add_distrib,mul_sum]))
    --> u0 : T u✝;  u1 : q u✝ = 0;  u2 : ∀ (a : ι), z u✝ a = 0;  hu : T u
    --> ⊢ ∑ a, ∑ b, C⁻¹ a b * (z u a * z u b) ≤ q u
    let t := C⁻¹.mulVec (z u)
    have a (a) : ∑ b, C a b*t b = z u a := congrFun (show C.mulVec t = z u by simp [t,C.mul_nonsing_inv hC.det_pos.ne'.isUnit]) a
    have b : ∑ a, ∑ b, t a*A a b*t b ≤ ∑ a, t a*z u a := sum_le_sum fun i _ => by
      --> i : ι;  x✝ : i ∈ univ  ⊢ ∑ b, t i * A i b * t b ≤ t i * z u i
      rw [← a]; simp [e,add_mul,sum_add_distrib,mul_assoc,← mul_sum]; /-> ⊢ t i * ∑ i_1, A i i_1 * t i_1 ≤ t i * (∑ x, A i x * t x + ε * t i) -/ nlinarith [mul_nonneg he.le (sq_nonneg (t i))]
    have c : ∑ a, ∑ b, C⁻¹ a b*(z u a*z u b) = ∑ a, t a*z u a := by simp only [t,Matrix.mulVec,dotProduct,sum_mul]; congr! 2; /-> x✝¹ : ι;  a✝¹ : x✝¹ ∈ univ;  x✝ : ι;  a✝ : x✝ ∈ univ  ⊢ C⁻¹ x✝¹ x✝ * (z u x✝¹ * z u x✝) = C⁻¹ x✝¹ x✝ * z u x✝ * z u x✝¹ -/ ring
    linarith [h u hu t]
  simpa using ge_of_tendsto (tendsto_nhdsWithin_of_tendsto_nhds (Continuous.tendsto (by fun_prop) 0)) (eventually_nhdsWithin_of_forall (s:=Set.Ioi (0:ℝ)) E)
lemma dualS {ι} (I : Finset ι) {U : Type} (T : U → Prop) (A : ι → ι → ℝ) (hs : ∀ a b, A a b = A b a) (z : U → ι → ℝ) (q : U → ℝ) (Q : ℝ) (v : ι → Fock)
    (h0 : ∃ u, T u ∧ q u=0 ∧ ∀ a, z u a=0) (h : ∀ u, T u → ∀ t : ι → ℝ, 2*∑ a ∈ I, t a*z u a ≤ q u+∑ a ∈ I, ∑ b ∈ I, t a*A a b*t b)
    (L : ∀ M : I → I → ℝ, (∀ u, T u → ∑ a, ∑ b, M a b*(z u a*z u b) ≤ q u) → ∑ a, ∑ b, M a b*inner ℝ (v a) (v b) ≤ Q) (y : ι → Fock) :
    2*∑ a ∈ I, inner ℝ (y a) (v a) ≤ Q+∑ a ∈ I, ∑ b ∈ I, A a b*inner ℝ (y a) (y b) := by
  classical
  simp only [← sum_coe_sort I] at h ⊢
  --> h : ∀ (u : U), T u → ∀ (t : ι → ℝ), 2 * ∑ i, t ↑i * z u ↑i ≤ q u + ∑ i, ∑ i_1, t ↑i * A ↑i ↑i_1 * t ↑i_1
  --> ⊢ 2 * ∑ i, inner ℝ (y ↑i) (v ↑i) ≤ Q + ∑ i, ∑ i_1, A ↑i ↑i_1 * inner ℝ (y ↑i) (y ↑i_1)
  refine dual (ι:=I) T (A · ·) (fun _ _ => hs ..) (z · ·) q Q (v ·) (h0.imp fun u h => ⟨h.1,h.2.1,fun _ => h.2.2 _⟩) (fun u hu t => ?_) L (y ·)
  --> u : U;  hu : T u;  t : ↥I → ℝ  ⊢ 2 * ∑ a, t a * z u ↑a ≤ q u + ∑ a, ∑ b, t a * A ↑a ↑b * t b
  simpa only [coe_mem,dite_true] using h u hu fun a => if k : a ∈ I then t ⟨a,k⟩ else 0
lemma test0 {E} [NormedAddCommGroup E] [NormedSpace ℝ E] : Test fun _ : E => (0:ℝ) := ⟨contDiff_const, .zero⟩
variable {ψ : Config 6 → ℝ}
def Fq : ℕ⊕ℕ → Space → ℝ := Sum.elim (phi 0) fun k => pr (ng+k)
lemma Fq_g (a) : GS (Fq a) := by cases a; exact phi_g ..; /-> val✝ : ℕ  ⊢ GS (Fq (Sum.inr val✝)) -/ exact pr_g _
abbrev PX := (ℕ⊕ℕ)×(ℕ⊕ℕ)
def BI (a b : PX) := II 2 (Fq a.1) (Fq b.1) (Fq a.2) (Fq b.2)
lemma BI_c (a b) : BI a b = BI b a := by rw [BI,II_12,II_34]; /-> ⊢ II 2 (Fq b.1) (Fq a.1) (Fq b.2) (Fq a.2) = BI b a -/ rfl
def pv (ψ : Config 6 → ℝ) (s t : ℕ) := LC fun a : PX => destroy t (Fq a.2) (destroy s (Fq a.1) (embed 3 ψ))
def Vs (ψ : Config 6 → ℝ) (s t : ℕ) := ∑ i : Fin 6 with spin 3 i=s, ∑ j : Fin 6 with spin 3 j=t ∧ j≠i, ∫ x, vv 0 ‖x i-x j‖*ψ x^2
lemma bazley0 (hP : Pauli 3 ψ) (hψ : Test ψ) (s t) (I : Finset PX) (y : PX → Fock) :
    2*∑ a ∈ I, inner ℝ (y a) (pv ψ s t (ub a)) ≤ Vs ψ s t+∑ a ∈ I, ∑ b ∈ I, BI a b*inner ℝ (y a) (y b) := by
  have R (a) := (Fq_g a).rapid
  --> R : ∀ (a : ℕ ⊕ ℕ), Rapid (Fq a)
  have W : Weight fun x : Config 2 => vv 0 ‖x 0-x 1‖ := v0_w.comp (A:=fun x : Config 2 => x 0-x 1) (by fun_prop)
  let f (a : PX) (x : Config 2) := Fq a.1 (x 0)*Fq a.2 (x 1)
  refine dualS I Test BI BI_c (fun u a => ∫ x, f a x*u x) (fun u => ∫ x : Config 2, vv 0 ‖x 0-x 1‖*u x^2) _ _ ⟨_,test0,by simp,by simp⟩ (fun u hu c => ?_) (fun M h => ?_) y
  --> u : Config 2 → ℝ;  hu : Test u;  c : PX → ℝ
  --> ⊢ 2 * ∑ a ∈ I, c a * ∫ (x : Config 2), f a x * u x ≤ (∫ (x : Config 2), vv 0 ‖x 0 - x 1‖ * u x ^ 2) + ∑ a ∈ I, ∑ b ∈ I, c a * BI a b * c b
  · have mp := volume_preserving_finTwoArrow Space
    --> mp : MeasurePreserving (⇑MeasurableEquiv.finTwoArrow) volume volume
    let k (a b) (x : Config 2) := vv 2 ‖x 0-x 1‖*(f a x*f b x)
    have i (a b) : Integrable (k a b) := (mp.integrable_comp_of_integrable (((Fq_g a.1).mul (Fq_g b.1)).i2 ((Fq_g a.2).mul (Fq_g b.2)) le_rfl)).congr (.of_forall fun x => by simp [k,f]; /-> a b : PX;  x : Fin 2 → Space  ⊢ Fq a.1 (x 0) * Fq b.1 (x 0) * (Fq a.2 (x 1) * Fq b.2 (x 1)) * vv 2 ‖x 0 - x 1‖ = vv 2 ‖x 0 - x 1‖ * (Fq a.1 (x 0) * Fq a.2 (x 1) * (Fq b.1 (x 0) * Fq b.2 (x 1))) -/ ring)
    have e (a b) : BI a b = ∫ x, k a b x := by rw [BI,II,← mp.integral_comp']; congr 1; ext x; simp [k,f]; /-> x : Fin 2 → Space  ⊢ Fq a.1 (x 0) * Fq b.1 (x 0) * (Fq a.2 (x 1) * Fq b.2 (x 1)) * vv 2 ‖x 0 - x 1‖ = vv 2 ‖x 0 - x 1‖ * (Fq a.1 (x 0) * Fq a.2 (x 1) * (Fq b.1 (x 0) * Fq b.2 (x 1))) -/ ring
    have j (a) : Integrable fun x => f a x*u x := by have := R a.1; have := R a.2; simp only [f]; /-> this✝ : Rapid (Fq a.1);  this : Rapid (Fq a.2)  ⊢ Integrable (fun x => Fq a.1 (x 0) * Fq a.2 (x 1) * u x) volume -/ fun_prop
    have v : Integrable fun x : Config 2 => vv 0 ‖x 0-x 1‖*u x^2 := (W.mul_rapid (by fun_prop)).integrable
    have i1 (a) := integrable_finsetSum I fun b _ => ((i a b).const_mul (c a)).mul_const (c b)
    --> i1 : ∀ (a : PX), Integrable (fun a_1 => ∑ i ∈ I, c a * k a i a_1 * c i) volume
    have i2 := integrable_finsetSum I fun a _ => i1 a
    --> i2 : Integrable (fun a => ∑ i ∈ I, ∑ i_1 ∈ I, c i * k i i_1 a * c i_1) volume
    have := integral_mono_ae ((integrable_finsetSum I fun a _ => (j a).const_mul (c a)).const_mul 2) (v.fun_add i2) (by
      --> ⊢ (fun x => 2 * ∑ i ∈ I, c i * (f i x * u x)) ≤ᵐ[volume] fun i => vv 0 ‖i 0 - i 1‖ * u i ^ 2 + ∑ i_1 ∈ I, ∑ i_2 ∈ I, c i_1 * k i_1 i_2 i * c i_2
      filter_upwards [ae_distinct] with x hx
      --> x : Config 2;  hx : ∀ (i j : Fin 2), i ≠ j → x i ≠ x j
      --> ⊢ 2 * ∑ i ∈ I, c i * (f i x * u x) ≤ vv 0 ‖x 0 - x 1‖ * u x ^ 2 + ∑ i ∈ I, ∑ i_1 ∈ I, c i * k i i_1 x * c i_1
      have v := v02 (norm_sub_pos_iff.2 (hx 0 1 (by decide))).ne'
      --> v : vv 0 ‖x 0 - x 1‖ * vv 2 ‖x 0 - x 1‖ = 1
      have p := vv_n 2 (x 0-x 1)
      --> p : 0 ≤ vv 2 ‖x 0 - x 1‖
      have q : ∑ a ∈ I, ∑ b ∈ I, c a*k a b x*c b = vv 2 ‖x 0-x 1‖*(∑ a ∈ I, c a*f a x)^2 := by
        rw [sq,sum_mul_sum]; simp only [mul_sum,k]; congr! 2; /-> x✝¹ : PX;  a✝¹ : x✝¹ ∈ I;  x✝ : PX;  a✝ : x✝ ∈ I  ⊢ c x✝¹ * (vv 2 ‖x 0 - x 1‖ * (f x✝¹ x * f x✝ x)) * c x✝ = vv 2 ‖x 0 - x 1‖ * (c x✝¹ * f x✝¹ x * (c x✝ * f x✝ x)) -/ ring
      simp only [q,← mul_assoc,← sum_mul]
      --> ⊢ (2 * ∑ i ∈ I, c i * f i x) * u x ≤ vv 0 ‖x 0 - x 1‖ * u x ^ 2 + vv 2 ‖x 0 - x 1‖ * (∑ a ∈ I, c a * f a x) ^ 2
      linear_combination mul_nonneg p (sq_nonneg (vv 0 ‖x 0-x 1‖*u x-∑ a ∈ I, c a*f a x))+(vv 0 ‖x 0-x 1‖*u x^2-2*u x*∑ a ∈ I, c a*f a x)*v)
    --> this : ∫ (x : Config 2), 2 * ∑ i ∈ I, c i * (f i x * u x) ≤ ∫ (x : Config 2), vv 0 ‖x 0 - x 1‖ * u x ^ 2 + ∑ i ∈ I, ∑ i_1 ∈ I, c i * k i i_1 x * c i_1
    rw [integral_add v i2, integral_const_mul, integral_finsetSum _ fun a _ => (j a).const_mul _, integral_finsetSum _ fun a _ => i1 a] at this
    --> this : 2 * ∑ i ∈ I, ∫ (a : Config 2), c i * (f i a * u a) ≤ (∫ (a : Config 2), vv 0 ‖a 0 - a 1‖ * u a ^ 2) + ∑ i ∈ I, ∫ (a : Config 2), ∑ i_1 ∈ I, c i * k i i_1 a * c i_1
    simpa only [integral_finsetSum _ fun b _ => ((i _ b).const_mul _).mul_const _, integral_const_mul,integral_mul_const,e] using this
  --> M : ↥I → ↥I → ℝ
  --> h : ∀ (u : Config 2 → ℝ), Test u → ∑ a, ∑ b, M a b * ((∫ (x : Config 2), f (↑a) x * u x) * ∫ (x : Config 2), f (↑b) x * u x) ≤ ∫ (x : Config 2), vv 0 ‖x 0 - x 1‖ * u x ^ 2
  --> ⊢ ∑ a, ∑ b, M a b * inner ℝ ((pv ψ s t) (ub ↑a)) ((pv ψ s t) (ub ↑b)) ≤ Vs ψ s t
  simp only [pv,LC_u,inner_destroy₂ s t hP hψ.trial.rapid (R _) (R _) (R _) (R _)]
  --> ⊢ ∑ x, ∑ x_1, M x x_1 * spinRdm₂ 3 ψ s t (Fq (↑x).1) (Fq (↑x).2) (Fq (↑x_1).1) (Fq (↑x_1).2) ≤ Vs ψ s t
  exact lift_pairs (f:=fun a : I => Fq a.1.1) (g:=fun a => Fq a.1.2) s t hP hψ W (fun _ _ => ⟨R _,R _⟩) fun u hu _ => h u hu
lemma inner_ss {ι} (I : Finset ι) (c d : ι → ℝ) (v w : ι → Fock) : inner ℝ (∑ i ∈ I, c i • v i) (∑ i ∈ I, d i • w i) = ∑ i ∈ I, ∑ j ∈ I, c i*d j*inner ℝ (v i) (w j) := by
  rw [sum_inner]; simp only [real_inner_smul_left]; /-> ⊢ ∑ x ∈ I, c x * inner ℝ (v x) (∑ i ∈ I, d i • w i) = ∑ i ∈ I, ∑ j ∈ I, c i * d j * inner ℝ (v i) (w j) -/ simp only [inner_sum,real_inner_smul_right,mul_sum,mul_assoc]
lemma bazley (hP : Pauli 3 ψ) (hψ : Test ψ) (s t n) (x : ℕ → PX →₀ ℝ) (y : ℕ → Fock) :
    2*∑ i ∈ range n, inner ℝ (y i) (pv ψ s t (x i)) ≤ Vs ψ s t+∑ i ∈ range n, ∑ j ∈ range n, BF BI (x i) (x j)*inner ℝ (y i) (y j) := by
  obtain ⟨I,c,e⟩ : ∃ (I : Finset PX) (c : ℕ → PX → ℝ), ∀ i ∈ range n, x i = ∑ a ∈ I, c i a • ub a := ⟨(range n).biUnion fun i => (x i).support, fun i => x i, fun i h => by
    --> i : ℕ;  h : i ∈ range n
    --> ⊢ x i = ∑ a ∈ (range n).biUnion fun i => (x i).support, (fun i => ⇑(x i)) i a • ub a
    simp only [ub,Finsupp.smul_single_one]
    --> ⊢ x i = ∑ a ∈ (range n).biUnion fun i => (x i).support, fun₀ | a => (x i) a
    exact (x i).sum_single.symm.trans (Finsupp.sum_of_support_subset _ (subset_biUnion_of_mem (fun i => (x i).support) h) _ (by simp))⟩
  refine le_trans (le_of_eq (congrArg _ ?_)) ((bazley0 hP hψ s t I fun a => ∑ i ∈ range n, c i a • y i).trans_eq (congrArg _ ?_))
  --> ⊢ … = ∑ a ∈ I, inner ℝ (∑ i ∈ range n, c i a • y i) ((pv ψ s t) (ub a))
  · simp only [sum_inner,real_inner_smul_left]; rw [sum_comm]; refine sum_congr rfl fun i h => ?_
    --> i : ℕ;  h : i ∈ range n
    --> ⊢ inner ℝ (y i) ((pv ψ s t) (x i)) = ∑ x ∈ I, c i x * inner ℝ (y i) ((pv ψ s t) (ub x))
    simp only [e i h,map_sum,map_smul,inner_sum,real_inner_smul_right]
  --> ⊢ ∑ a ∈ I, ∑ b ∈ I, BI a b * inner ℝ (∑ i ∈ range n, c i a • y i) (∑ i ∈ range n, c i b • y i) = …
  simp only [inner_ss,mul_sum,sum_comm (s:=I) (t:=range n)]
  --> ⊢ ∑ x ∈ range n, ∑ y_1 ∈ range n, ∑ x_1 ∈ I, ∑ x_2 ∈ I, BI x_1 x_2 * (c x x_1 * c y_1 x_2 * inner ℝ (y x) (y y_1)) = …
  refine sum_congr rfl fun i h => sum_congr rfl fun j k => ?_
  --> i : ℕ;  h : i ∈ range n;  j : ℕ;  k : j ∈ range n
  --> ⊢ ∑ x ∈ I, ∑ x_1 ∈ I, BI x x_1 * (c i x * c j x_1 * inner ℝ (y i) (y j)) = …
  rw [e i h,e j k,LinearMap.map_sum₂]; simp only [map_sum,map_smul,LinearMap.smul_apply,BF_u,smul_eq_mul,sum_mul]; congr! 2; /-> x✝¹ : PX;  a✝¹ : x✝¹ ∈ I;  x✝ : PX;  a✝ : x✝ ∈ I  ⊢ BI x✝¹ x✝ * (c i x✝¹ * c j x✝ * inner ℝ (y i) (y j)) = c j x✝ * (c i x✝¹ * BI x✝¹ x✝) * inner ℝ (y i) (y j) -/ ring
def pk (k : ℕ) (x : Space) := ∑ j ∈ range MM, Sg (ng+k) j*phi 0 j x
@[fun_prop] lemma pk_t (k) : Trial (pk k) := by unfold pk; /-> ⊢ Trial fun x => ∑ j ∈ range MM, Sg (ng + k) j * phi 0 j x -/ fun_prop
def mx (a b : ℝ) (k : ℕ) (x : Space) := a*pr (ng+k) x+b*pk k x
@[fun_prop] lemma mx_t (a b k) : Trial (mx a b k) := by unfold mx; /-> ⊢ Trial fun x => a * pr (ng + k) x + b * pk k x -/ fun_prop
lemma mx_i (a b k) {u} (hu : Trial u) : ∫ y, mx a b k y*u y = a*(∫ y, pr (ng+k) y*u y)+b*∑ j ∈ range MM, Sg (ng+k) j*∫ y, phi 0 j y*u y := by
  simp (disch:=fun_prop) only [mx,pk,add_mul,sum_mul,mul_assoc,integral_add,integral_finsetSum,integral_const_mul]
lemma mx_d (a b k s v) : destroy s (mx a b k) v = a • destroy s (pr (ng+k)) v+b • destroy s (pk k) v := by
  unfold mx
  --> ⊢ (destroy s fun x => a * pr (ng + k) x + b * pk k x) v = …
  simpa using destroy_sum (I:=univ) (F:=![pr (ng+k),pk k]) s v (by simp [Fin.forall_fin_two,(pr_t _).rapid,(pk_t _).rapid]) ![a,b]
def Ks (ψ : Config 6 → ℝ) (s : ℕ) := (∑ i : Fin 6 with spin 3 i=s, ((∫ x, gradSqOf i ψ x)/2+∫ x, UU (x i)*ψ x^2))-spinCount 6 3 s*e0*(∫ x, ψ x^2)-∑ p ∈ range MM, ∑ q ∈ range MM, H1 p q*spinRdm₁ 3 ψ s (phi 0 p) (phi 0 q)
lemma form0 : form₁ UU (fun _ => 0) (fun _ => 0) = 0 := by simp [form₁,pd]
lemma one_F (O : Orb.Facts) (I : Win.Facts) (H : One.Facts) (hP : Pauli 3 ψ) (hψ : Test ψ) (s) (y : ℕ → Fock) :
    2*∑ k ∈ range na, inner ℝ (y k) (destroy s (mx 1 (-1) k) (embed 3 ψ)) ≤ Ks ψ s+∑ k ∈ range na, ∑ l ∈ range na, Gt k l*inner ℝ (y k) (y l) := by
  refine dualS _ Test Gt (fun a b => by rw [Gt,Gt,max_comm,min_comm]; exact if_congr eq_comm rfl rfl) (fun u k => ∫ x, mx 1 (-1) k x*u x) (fun u => form₁ UU u u-e0*(∫ x, u x^2)-quad MM H1 fun j => ∫ y, phi 0 j y*u y) _ _
    ⟨_,test0,by simp [form0,quad],by simp⟩ (fun u hu t => ?_) (fun M h => ?_) y
  --> u : Space → ℝ;  hu : Test u;  t : ℕ → ℝ
  --> ⊢ 2 * ∑ a ∈ range na, t a * ∫ (x : Space), mx 1 (-1) a x * u x ≤ ((form₁ UU u u - e0 * ∫ (x : Space), u x ^ 2) - quad MM H1 fun j => ∫ (y : Space), phi 0 j y * u y) + ∑ a ∈ range na, ∑ b ∈ range na, t a * Gt a b * t b
  · simp only [mx_i _ _ _ hu.trial,one_mul,neg_mul,← sub_eq_add_neg]; /-> ⊢ 2 * ∑ x ∈ range na, t x * ((∫ (y : Space), pr (ng + x) y * u y) - ∑ j ∈ range MM, Sg (ng + x) j * ∫ (y : Space), phi 0 j y * u y) ≤ … -/ exact sub_le_iff_le_add.1 (one_b O I H hu.trial t)
  --> M : ↥(range na) → ↥(range na) → ℝ
  --> h : ∀ (u : Space → ℝ), Test u → ∑ a, ∑ b, M a b * ((∫ (x : Space), mx 1 (-1) (↑a) x * u x) * ∫ (x : Space), mx 1 (-1) (↑b) x * u x) ≤ (form₁ UU u u - e0 * ∫ (x : Space), u x ^ 2) - quad MM H1 fun j => ∫ (y : Space), phi 0 j y * u y
  --> ⊢ ∑ a, ∑ b, M a b * inner ℝ ((destroy s (mx 1 (-1) ↑a)) (embed 3 ψ)) ((destroy s (mx 1 (-1) ↑b)) (embed 3 ψ)) ≤ Ks ψ s
  have := lift_spin (up:=3) (e:=e0) (t:=(univ : Finset (range na)).disjSum (range MM)) (M:=Sum.elim (fun a => Sum.elim (-M a ·) fun _ => 0) fun p => Sum.elim (fun _ => 0) (-H1 p ·)) (f:=Sum.elim (fun k => mx 1 (-1) k) (phi 0)) s (by omega) hψ UU_w
    (by rintro (a|a) _; exact (mx_t ..).rapid; exact (phi_t ..).rapid) fun u hu => by
      --> u : Space → ℝ;  hu : Test u
      --> ⊢ e0 * ∫ (y : Space), u y ^ 2 ≤ form₁ UU u u + ∑ a ∈ univ.disjSum (range MM), ∑ b ∈ univ.disjSum (range MM), Sum.elim (fun a => Sum.elim (fun x => -M a x) fun x => 0) (fun p => Sum.elim (fun x => 0) fun x => -H1 p x) a b * ((∫ (y : Space), Sum.elim (fun k => mx 1 (-1) ↑k) (phi 0) a y * u y) * ∫ (y : Space), Sum.elim (fun k => mx 1 (-1) ↑k) (phi 0) b y * u y)
      have := h u hu
      --> this : ∑ a, ∑ b, M a b * ((∫ (x : Space), mx 1 (-1) (↑a) x * u x) * ∫ (x : Space), mx 1 (-1) (↑b) x * u x) ≤ (form₁ UU u u - e0 * ∫ (x : Space), u x ^ 2) - quad MM H1 fun j => ∫ (y : Space), phi 0 j y * u y
      simp only [quad,mul_comm _ (H1 _ _),mul_assoc] at this
      --> this : … ≤ … - ∑ x ∈ range MM, ∑ x_1 ∈ range MM, H1 x x_1 * ((∫ (y : Space), phi 0 x y * u y) * ∫ (y : Space), phi 0 x_1 y * u y)
      simp only [sum_disjSum,Sum.elim_inl,Sum.elim_inr,zero_mul,sum_const_zero,add_zero,zero_add,neg_mul,sum_neg_distrib]; /-> ⊢ e0 * ∫ (y : Space), u y ^ 2 ≤ form₁ UU u u + (-∑ x, ∑ x_1, M x x_1 * ((∫ (y : Space), mx 1 (-1) (↑x) y * u y) * ∫ (y : Space), mx 1 (-1) (↑x_1) y * u y) + -∑ x ∈ range MM, ∑ x_1 ∈ range MM, H1 x x_1 * ((∫ (y : Space), phi 0 x y * u y) * ∫ (y : Space), phi 0 x_1 y * u y)) -/ linarith
  simp only [sum_disjSum,Sum.elim_inl,Sum.elim_inr,zero_mul,sum_const_zero,add_zero,zero_add,neg_mul,sum_neg_distrib] at this
  --> this : (↑(spinCount 6 3 s) * e0 * ∫ (x : Config 6), ψ x ^ 2) - (-∑ x, ∑ x_1, M x x_1 * spinRdm₁ 3 ψ s (mx 1 (-1) ↑x) (mx 1 (-1) ↑x_1) + -∑ x ∈ range MM, ∑ x_1 ∈ range MM, H1 x x_1 * spinRdm₁ 3 ψ s (phi 0 x) (phi 0 x_1)) ≤ ∑ i with spin 3 i = s, ((∫ (x : Config 6), gradSqOf i ψ x) / 2 + ∫ (x : Config 6), UU (x i) * ψ x ^ 2)
  simp only [inner_destroy₁ s hP hψ.trial.rapid (mx_t ..).rapid (mx_t ..).rapid,Ks]; /-> ⊢ ∑ x, ∑ x_1, M x x_1 * spinRdm₁ 3 ψ s (mx 1 (-1) ↑x) (mx 1 (-1) ↑x_1) ≤ (∑ i with spin 3 i = s, ((∫ (x : Config 6), gradSqOf i ψ x) / 2 + ∫ (x : Config 6), UU (x i) * ψ x ^ 2) - ↑(spinCount 6 3 s) * e0 * ∫ (x : Config 6), ψ x ^ 2) - ∑ p ∈ range MM, ∑ q ∈ range MM, H1 p q * spinRdm₁ 3 ψ s (phi 0 p) (phi 0 q) -/ linarith
lemma Gt_p (O : Orb.Facts) (I : Win.Facts) (H : One.Facts) : psd na Gt := fun t => by
  simpa [form0,quad] using one_b O I H test0.trial t
end B
end
end

-- Module Two
def Two.Facts : Prop :=
  ((∀ «k» : ℕ, «k» < (Numerics.«na») → ((Numerics.«al» «k») < (3 : ℕ))) ∧ (∀ «a» : ℕ, «a» < (3 : ℕ) → ((0 : ℝ) ≤ ((Numerics.«tau» «a»))))) ∧
  (∀ «m» : ℕ, «m» < (Numerics.«RL») → (((Numerics.«lT» «m») < (2 : ℕ)) ∧ (((Numerics.«lg» «m») < (4 : ℕ)) ∧ (((Numerics.«lk» «m») < … (the rest restates the numerics in Lean)
section
noncomputable section
namespace B
open QM Numerics Finset Fock
variable {ψ : Config 6 → ℝ}
def eP (p q : ℕ) : PX →₀ ℝ := ub (.inl p,.inl q)
def eA (k : ℕ) : PX →₀ ℝ := ub (.inr k,.inr k)
def eG (a : ℕ) := cb na (cb3 a) eA
def eR (a : ℕ) := eG a-∑ p ∈ range MM, ∑ q ∈ range MM, Gp a p q • eP p q
def eU (t g i : ℕ) := eP (bP g i) (bQ g i)+sgn t • eP (bQ g i) (bP g i)
def eL (m : ℕ) := cb (bD (lg m)) (Lv m) (eU (lT m) (lg m))
lemma ERl_e : ERl = ER 0 2 := rfl
section
variable (O : Orb.Facts) (H : One.Facts)
include O H
lemma Sx_e (k l) : ∫ y, mx (1/2) (1/2) k y*mx (1/2) (1/2) l y = Sx k l := by
  have f (a) {j} (h : j ∈ range MM) : ∫ y, pr a y*phi 0 j y = Sf a j := by
    simp (disch:=fun_prop) only [phi_0 O H (mem_range.1 h),mul_sum,mul_left_comm (pr a _),integral_finsetSum,integral_const_mul,ov_e,Sf,Sa]
  have c (f g : Space → ℝ) : ∫ y, f y*g y = ∫ y, g y*f y := by simp only [mul_comm]
  have g (j) (h : j ∈ range MM) : ∫ y, phi 0 j y*mx (1/2) (1/2) l y = Sfg l j/2 := by
    rw [c,mx_i _ _ _ (phi_t ..),f _ h,sum_congr rfl fun i (hi : i ∈ range MM) => congrArg _ ((phi_O O two_pos).overlap i (mem_range.1 hi) j (mem_range.1 h))]
    --> ⊢ (1 / 2 * Sf (ng + l) j + 1 / 2 * ∑ i ∈ range MM, Sg (ng + l) i * if i = j then 1 else 0) = Sfg l j / 2
    simp only [mul_ite,mul_zero,sum_ite_eq',h,if_true,Sfg]; /-> ⊢ 1 / 2 * Sf (ng + l) j + 1 / 2 * (Sg (ng + l) j * 1) = (Sf (ng + l) j + Sg (ng + l) j) / 2 -/ ring
  rw [mx_i _ _ _ (mx_t ..),sum_congr rfl fun j h => congrArg _ (g j h),c,mx_i _ _ _ (pr_t _),c,ov_e,sum_congr rfl fun j h => congrArg _ ((c _ _).trans (f _ h))]
  --> ⊢ 1 / 2 * (1 / 2 * ov (ng + k) (ng + l) + 1 / 2 * ∑ j ∈ range MM, Sg (ng + l) j * Sf (ng + k) j) + 1 / 2 * ∑ j ∈ range MM, Sg (ng + k) j * (Sfg l j / 2) = Sx k l
  simp only [Sx,sum_add_distrib,← mul_div_assoc,← sum_div,mul_comm (Sf _ _)]; /-> ⊢ … + (1 / 2 * ∑ i ∈ range MM, Sg (ng + k) i * Sfg l i) / 2 = (ov (ng + k) (ng + l) + (∑ x ∈ range MM, Sg (ng + k) x * Sfg l x + ∑ x ∈ range MM, Sg (ng + l) x * Sf (ng + k) x)) / 4 -/ ring
lemma tail (I : Win.Facts) (T : Two.Facts) (hP : Pauli 3 ψ) (hψ : Test ψ) (s t) (Y : ℕ → Fock) :
    2*∑ k ∈ range na, ca k*inner ℝ (Y (al k)) (destroy t (mx (1/2) (1/2) k) (destroy s (mx 1 (-1) k) (embed 3 ψ))) ≤ Ks ψ s+∑ a ∈ range 3, tau a*inner ℝ (Y a) (Y a) := by
  have A := one_F O I H hP hψ s fun k => ca k • create t (mx (1/2) (1/2) k) (Y (al k))
  --> A : 2 * ∑ k ∈ range na, inner ℝ (ca k • (create t (mx (1 / 2) (1 / 2) k)) (Y (al k))) ((destroy s (mx 1 (-1) k)) (embed 3 ψ)) ≤ Ks ψ s + ∑ k ∈ range na, ∑ l ∈ range na, Gt k l * inner ℝ (ca k • (create t (mx (1 / 2) (1 / 2) k)) (Y (al k))) (ca l • (create t (mx (1 / 2) (1 / 2) l)) (Y (al l)))
  have P := Fock.sum_inner_nonneg (Gt_p O I H) fun k => ca k • destroy t (mx (1/2) (1/2) k) (Y (al k))
  --> P : 0 ≤ ∑ i ∈ range na, ∑ j ∈ range na, Gt i j * inner ℝ (ca i • (destroy t (mx (1 / 2) (1 / 2) i)) (Y (al i))) (ca j • (destroy t (mx (1 / 2) (1 / 2) j)) (Y (al j)))
  have S := add_le_add A P
  rw [add_zero,add_assoc] at S
  refine le_trans (by simp only [real_inner_smul_left,inner_create]; rfl) (S.trans_eq (congrArg _ ?_))
  --> ⊢ ∑ k ∈ range na, ∑ l ∈ range na, Gt k l * inner ℝ (ca k • (create t (mx (1 / 2) (1 / 2) k)) (Y (al k))) (ca l • (create t (mx (1 / 2) (1 / 2) l)) (Y (al l))) + ∑ i ∈ range na, ∑ j ∈ range na, Gt i j * inner ℝ (ca i • (destroy t (mx (1 / 2) (1 / 2) i)) (Y (al i))) (ca j • (destroy t (mx (1 / 2) (1 / 2) j)) (Y (al j))) = …
  simp only [tau,sum_mul,← sum_add_distrib]; rw [sum_comm (s:=range 3)]; refine sum_congr rfl fun k hk => ?_
  --> k : ℕ;  hk : k ∈ range na
  --> ⊢ ∑ x ∈ range na, (Gt k x * inner ℝ … (ca x • (create t (mx (1 / 2) (1 / 2) x)) (Y (al x))) + Gt k x * inner ℝ (ca k • (destroy t (mx (1 / 2) (1 / 2) k)) (Y (al k))) (ca x • (destroy t (mx (1 / 2) (1 / 2) x)) (Y (al x)))) = ∑ x ∈ range 3, (if al k = x then tk k else 0) * inner ℝ (Y x) (Y x)
  simp only [ite_mul,zero_mul,sum_ite_eq,mem_range,T.1.1 k (mem_range.1 hk),if_true,tk,mul_sum,sum_mul]
  --> ⊢ … = ∑ i ∈ range na, (ca k * if al k = al i then ca i * Gt k i * Sx k i else 0) * inner ℝ (Y (al k)) (Y (al k))
  refine sum_congr rfl fun l _ => ?_
  --> l : ℕ;  x✝ : l ∈ range na
  --> ⊢ Gt k l * inner ℝ … (ca l • (create t (mx (1 / 2) (1 / 2) l)) (Y (al l))) + Gt k l * inner ℝ … (ca l • (destroy t (mx (1 / 2) (1 / 2) l)) (Y (al l))) = (ca k * if al k = al l then ca l * Gt k l * Sx k l else 0) * inner ℝ (Y (al k)) (Y (al k))
  split_ifs with h
  --> h : al k = al l  ⊢ … = ca k * (ca l * Gt k l * Sx k l) * inner ℝ (Y (al k)) (Y (al k))
  · simp only [real_inner_smul_left,real_inner_smul_right]
    --> ⊢ Gt k l * (ca l * (ca k * inner ℝ ((create t (mx (1 / 2) (1 / 2) k)) (Y (al k))) ((create t (mx (1 / 2) (1 / 2) l)) (Y (al l))))) + Gt k l * (ca l * (ca k * inner ℝ ((destroy t (mx (1 / 2) (1 / 2) k)) (Y (al k))) ((destroy t (mx (1 / 2) (1 / 2) l)) (Y (al l))))) = …
    rw [inner_create,destroy_create _ _ _ (mx_t ..).rapid (mx_t ..).rapid,if_pos rfl,Sx_e O H,inner_sub_right,real_inner_smul_right,← inner_destroy,h,real_inner_comm (destroy t (mx _ _ l) _)]; /-> ⊢ Gt k l * (ca l * (ca k * (Sx k l * inner ℝ (Y (al l)) (Y (al l)) - inner ℝ … ((destroy t (mx (1 / 2) (1 / 2) k)) (Y (al l)))))) + Gt k l * (ca l * (ca k * inner ℝ ((destroy t (mx (1 / 2) (1 / 2) l)) (Y (al l))) ((destroy t (mx (1 / 2) (1 / 2) k)) (Y (al l))))) = ca k * (ca l * Gt k l * Sx k l) * inner ℝ (Y (al l)) (Y (al l)) -/ ring
  --> h : ¬al k = al l  ⊢ … = ca k * 0 * inner ℝ (Y (al k)) (Y (al k))
  · simp [Gt,h]
lemma tail2 (I : Win.Facts) (T : Two.Facts) (hP : Pauli 3 ψ) (hψ : Test ψ) (s t) (Y : ℕ → Fock) :
    0 ≤ 2*∑ a ∈ range 3, inner ℝ (Y a) (pv ψ s t (eR a))+(if s=t then 0 else Ks ψ s+Ks ψ t)+2*∑ a ∈ range 3, tau a*inner ℝ (Y a) (Y a) := by
  let v (s t k) := destroy t (mx (1/2) (1/2) k) (destroy s (mx 1 (-1) k) (embed 3 ψ))
  have a (k) : v s t k-v t s k = pv ψ s t (eA k)-∑ p ∈ range MM, ∑ q ∈ range MM, (Sg (ng+k) p*Sg (ng+k) q) • pv ψ s t (eP p q) := by
    have d (s v) : destroy s (pk k) v = _ := destroy_sum s v (fun j _ => (phi_t 0 j).rapid) _
    --> d : ∀ (s : ℕ) (v : Fock), (destroy s (pk k)) v = ∑ a ∈ range MM, Sg (ng + k) a • (destroy s (phi 0 a)) v
    have : ∑ p ∈ range MM, ∑ q ∈ range MM, (Sg (ng+k) p*Sg (ng+k) q) • pv ψ s t (eP p q) = destroy t (pk k) (destroy s (pk k) (embed 3 ψ)) := by
      rw [d s]; simp only [map_sum,map_smul]; /-> ⊢ … = ∑ x ∈ range MM, Sg (ng + k) x • (destroy t (pk k)) ((destroy s (phi 0 x)) (embed 3 ψ)) -/ simp only [d,smul_sum,smul_smul,pv,eP,LC_u,Fq,Sum.elim_inl]
    rw [this]; simp only [v]; rw [destroy_destroy s t (f:=mx (1/2) (1/2) k)]
    --> ⊢ (destroy t (mx (1 / 2) (1 / 2) k)) ((destroy s (mx 1 (-1) k)) (embed 3 ψ)) - -(destroy t (mx 1 (-1) k)) ((destroy s (mx (1 / 2) (1 / 2) k)) (embed 3 ψ)) = (pv ψ s t) (eA k) - (destroy t (pk k)) ((destroy s (pk k)) (embed 3 ψ))
    simp only [mx_d,map_add,map_smul,pv,eA,LC_u,Fq,Sum.elim_inr]; module
  have b (c) : pv ψ s t (eR c) = ∑ k ∈ range na, cb3 c k • (v s t k-v t s k) := by
    simp only [a,eR,eG,cb,Gp,map_sub,map_sum,map_smul,smul_sub,sum_sub_distrib,smul_sum,sum_smul,smul_smul]; /-> ⊢ ∑ x ∈ range na, cb3 c x • (pv ψ s t) (eA x) - ∑ x ∈ range MM, ∑ x_1 ∈ range MM, ∑ x_2 ∈ range na, (cb3 c x_2 * (Sg (ng + x_2) x * Sg (ng + x_2) x_1)) • (pv ψ s t) (eP x x_1) = ∑ x ∈ range na, cb3 c x • (pv ψ s t) (eA x) - ∑ x ∈ range na, ∑ x_1 ∈ range MM, ∑ x_2 ∈ range MM, (cb3 c x * (Sg (ng + x) x_1 * Sg (ng + x) x_2)) • (pv ψ s t) (eP x_1 x_2) -/ rw [sum_comm_cycle]
  have c : ∑ a ∈ range 3, inner ℝ (Y a) (pv ψ s t (eR a)) = ∑ k ∈ range na, ca k*inner ℝ (Y (al k)) (v s t k-v t s k) := by
    simp only [b,inner_sum,real_inner_smul_right]; rw [sum_comm]; refine sum_congr rfl fun k hk => ?_
    --> k : ℕ;  hk : k ∈ range na
    --> ⊢ ∑ x ∈ range 3, cb3 x k * inner ℝ (Y x) (v s t k - v t s k) = ca k * inner ℝ (Y (al k)) (v s t k - v t s k)
    simp only [cb3,ite_mul,zero_mul,sum_ite_eq,mem_range,T.1.1 k (mem_range.1 hk),if_true]
  rw [c]; split_ifs with h
  --> h : s = t  ⊢ 0 ≤ 2 * ∑ k ∈ range na, ca k * inner ℝ (Y (al k)) (v s t k - v t s k) + 0 + …
  · simpa [h] using sum_nonneg fun a h => mul_nonneg (T.1.2 a (mem_range.1 h)) (sq_nonneg ‖Y a‖)
  --> h : ¬s = t
  --> ⊢ 0 ≤ 2 * ∑ k ∈ range na, ca k * inner ℝ (Y (al k)) (v s t k - v t s k) + (Ks ψ s + Ks ψ t) + …
  have A := tail O H I T hP hψ s t fun a => -Y a
  --> A : 2 * ∑ k ∈ range na, ca k * inner ℝ (-Y (al k)) ((destroy t (mx (1 / 2) (1 / 2) k)) ((destroy s (mx 1 (-1) k)) (embed 3 ψ))) ≤ Ks ψ s + ∑ a ∈ range 3, tau a * inner ℝ (-Y a) (-Y a)
  have C := tail O H I T hP hψ t s Y
  --> C : 2 * ∑ k ∈ range na, ca k * inner ℝ (Y (al k)) ((destroy s (mx (1 / 2) (1 / 2) k)) ((destroy t (mx 1 (-1) k)) (embed 3 ψ))) ≤ Ks ψ t + ∑ a ∈ range 3, tau a * inner ℝ (Y a) (Y a)
  simp only [inner_neg_left,inner_neg_right,neg_neg,mul_neg,sum_neg_distrib] at A
  --> A : -(2 * ∑ x ∈ range na, ca x * inner ℝ (Y (al x)) ((destroy t (mx (1 / 2) (1 / 2) x)) ((destroy s (mx 1 (-1) x)) (embed 3 ψ)))) ≤ Ks ψ s + ∑ x ∈ range 3, tau x * inner ℝ (Y x) (Y x)
  simp only [v,inner_sub_right,mul_sub,sum_sub_distrib]; /-> ⊢ 0 ≤ 2 * ∑ x ∈ range na, ca x * inner ℝ (Y (al x)) ((destroy t (mx (1 / 2) (1 / 2) x)) ((destroy s (mx 1 (-1) x)) (embed 3 ψ))) - 2 * ∑ x ∈ range na, ca x * inner ℝ (Y (al x)) ((destroy s (mx (1 / 2) (1 / 2) x)) ((destroy t (mx 1 (-1) x)) (embed 3 ψ))) + (Ks ψ s + Ks ψ t) + … -/ linarith
lemma PP_e {p q r s} (a : p<MM) (b : q<MM) (c : r<MM) (d : s<MM) : BF BI (eP p q) (eP r s) = ERl p r q s := by
  rw [ERl_e,ER_e O two_pos le_rfl a c b d]; /-> ⊢ ((BF BI) (eP p q)) (eP r s) = II 2 (phi 0 p) (phi 0 r) (phi 0 q) (phi 0 s) -/ exact BF_u ..
lemma GP_e (a) {p q} (hp : p<MM) (hq : q<MM) : BF BI (eG a) (eP p q) = Xo a p q := by
  have x (c d) : Xp (max c d) (min c d) a = ∑ k ∈ range na, cb3 a k*II 2 (pr (ng+k)) (pr c) (pr (ng+k)) (pr d) := by
    rw [Xp,if_pos min_le_max]; refine sum_congr rfl fun k _ => ?_
    --> k : ℕ;  x✝ : k ∈ range na
    --> ⊢ (if al k = a then ca k * ee 2 (ng + k) (max c d) (ng + k) (min c d) else 0) = …
    rw [← ee_e le_rfl,mm (fun c d => II 2 (pr (ng+k)) (pr c) (pr (ng+k)) (pr d)) c d (II_sw ..),cb3,ite_mul,zero_mul]
  simp only [eG,cb_l,eA,eP,BF_u,BI,Fq,Sum.elim_inl,Sum.elim_inr,phi_0 O H hp,II_s2 le_rfl _ _ pr_g (pr_g _) (pr_g _) (phi_g 0 q)]
  --> ⊢ ∑ x ∈ range na, cb3 a x * ∑ i ∈ range MM, cf 0 p i * II 2 (pr (ng + x)) (pr i) (pr (ng + x)) (phi 0 q) = Xo a p q
  simp only [phi_0 O H hq,II_s4 le_rfl _ _ pr_g (pr_g _) (pr_g _) (pr_g _),Xo,Xh,x,mul_sum]
  --> ⊢ ∑ x ∈ range na, ∑ x_1 ∈ range MM, ∑ i ∈ range MM, cb3 a x * (cf 0 p x_1 * (cf 0 q i * II 2 (pr (ng + x)) (pr x_1) (pr (ng + x)) (pr i))) = ∑ x ∈ range MM, ∑ x_1 ∈ range MM, ∑ i ∈ range na, cf 0 p x * (cf 0 q x_1 * (cb3 a i * II 2 (pr (ng + i)) (pr x) (pr (ng + i)) (pr x_1)))
  rw [← sum_comm_cycle]; congr! 3; /-> a✝² : x✝² ∈ range MM;  a✝¹ : x✝¹ ∈ range MM;  a✝ : x✝ ∈ range na  ⊢ cb3 a x✝ * (cf 0 p x✝² * (cf 0 q x✝¹ * II 2 (pr (ng + x✝)) (pr x✝²) (pr (ng + x✝)) (pr x✝¹))) = cf 0 p x✝² * (cf 0 q x✝¹ * (cb3 a x✝ * II 2 (pr (ng + x✝)) (pr x✝²) (pr (ng + x✝)) (pr x✝¹))) -/ ring
lemma RP_e (a) {p q} (hp : p<MM) (hq : q<MM) : BF BI (eR a) (eP p q) = Rp a p q := by
  simp only [eR,map_sub,map_sum,map_smul,LinearMap.sub_apply,LinearMap.sum_apply,LinearMap.smul_apply,GP_e O H a hp hq,Rp,smul_eq_mul]
  --> ⊢ Xo a p q - ∑ x ∈ range MM, ∑ x_1 ∈ range MM, Gp a x x_1 * ((BF BI) (eP x x_1)) (eP p q) = Xo a p q - ∑ p_1 ∈ range MM, ∑ q_1 ∈ range MM, Gp a p_1 q_1 * ERl p_1 p q_1 q
  congr! 4 with r hr s hs; /-> r : ℕ;  hr : r ∈ range MM;  s : ℕ;  hs : s ∈ range MM  ⊢ ((BF BI) (eP r s)) (eP p q) = ERl r p s q -/ exact PP_e O H (mem_range.1 hr) (mem_range.1 hs) hp hq
lemma RR_e (a b) : BF BI (eR a) (eR b) = Rr a b := by
  have x (k l) : Ac (max k l) (min k l) = BF BI (eA k) (eA l) := by
    rw [← mm (fun k l => BF BI (eA k) (eA l)) k l (BF_c BI_c ..),Ac,if_pos min_le_max,← ee_e le_rfl]; simp only [eA,BF_u]; /-> ⊢ II 2 (pr (ng + max k l)) (pr (ng + min k l)) (pr (ng + max k l)) (pr (ng + min k l)) = BI (Sum.inr (max k l), Sum.inr (max k l)) (Sum.inr (min k l), Sum.inr (min k l)) -/ rfl
  have g : BF BI (eG a) (eG b) = ∑ k ∈ range na, cb3 a k*Ar k b := by rw [eG,cb_l]; /-> ⊢ ∑ a_1 ∈ range na, cb3 a a_1 * ((BF BI) (eA a_1)) (eG b) = ∑ k ∈ range na, cb3 a k * Ar k b -/ simp only [eG,cb_r,Ar,x]
  have e (y a) : BF BI y (eR a) = BF BI y (eG a)-∑ p : Fin MM, ∑ q : Fin MM, Gp a p q*BF BI y (eP p q) := by simp [eR,sum_range]
  rw [e,BF_c BI_c,e,BF_c BI_c,g]
  --> ⊢ ∑ k ∈ range na, cb3 a k * Ar k b - ∑ p, ∑ q, Gp a ↑p ↑q * ((BF BI) (eG b)) (eP ↑p ↑q) - ∑ p, ∑ q, Gp b ↑p ↑q * ((BF BI) (eR a)) (eP ↑p ↑q) = Rr a b
  simp only [Rr,sum_range (n:=MM),sum_add_distrib,GP_e O H _ (Fin.is_lt _) (Fin.is_lt _),RP_e O H _ (Fin.is_lt _) (Fin.is_lt _)]; /-> ⊢ ∑ k ∈ range na, cb3 a k * Ar k b - ∑ x, ∑ x_1, Gp a ↑x ↑x_1 * Xo b ↑x ↑x_1 - ∑ x, ∑ x_1, Gp b ↑x ↑x_1 * Rp a ↑x ↑x_1 = ∑ k ∈ range na, cb3 a k * Ar k b - (∑ x, ∑ x_1, Gp a ↑x ↑x_1 * Xo b ↑x ↑x_1 + ∑ x, ∑ x_1, Gp b ↑x ↑x_1 * Rp a ↑x ↑x_1) -/ ring
lemma Gr_e (T : Two.Facts) {m n} (hm : m<RL) (hn : n<RL) : Gr m n = BF BI (eL m+cb 3 (la m) eR) (eL n+cb 3 (la n) eR)+2*∑ a ∈ range 3, tau a*(la m a*la n a) := by
  have P {m i} (h : m<RL) (hi : i ∈ range (bD (lg m))) := T.2.2.2.1 _ (T.2.1 m h).2.1 i (mem_range.1 hi)
  --> P : ∀ {m i : ℕ}, m < RL → i ∈ range (bD (lg m)) → bP (lg m) i < MM ∧ bQ (lg m) i ≤ bP (lg m) i ∧ s2 0 (bP (lg m) i) (bQ (lg m) i) = lg m ∧ pl 0 1 (bP (lg m) i) (bQ (lg m) i) = i ∧ pl 0 1 (bQ (lg m) i) (bP (lg m) i) = i ∧ ∀ t < 2, rb (rs (4 * t + lg m) + i) = 4 * t + lg m ∧ rl (rs (4 * t + lg m) + i) = i
  have x {m} (h : m<RL) (a) : BF BI (eR a) (eL m) = RX m a := by
    rw [eL,cb_r]; refine sum_congr rfl fun i hi => ?_
    --> i : ℕ;  hi : i ∈ range (bD (lg m))
    --> ⊢ Lv m i * ((BF BI) (eR a)) (eU (lT m) (lg m) i) = Lv m i * (Rp a (bP (lg m) i) (bQ (lg m) i) + sgn (lT m) * Rp a (bQ (lg m) i) (bP (lg m) i))
    obtain ⟨p,q,-⟩ := P h hi; have q := q.trans_lt p
    --> p : bP (lg m) i < MM;  q✝ : bQ (lg m) i ≤ bP (lg m) i;  q : bQ (lg m) i < MM
    simp only [eU,map_add,map_smul,RP_e O H a p q,RP_e O H a q p,smul_eq_mul]
  have u {i j} (hi : i ∈ range (bD (lg m))) (hj : j ∈ range (bD (lg n))) : BF BI (eU (lT m) (lg m) i) (eU (lT n) (lg n) j) = if lT m=lT n ∧ lg m=lg n then Bf (lT n) (lg n) i j else 0 := by
    obtain ⟨p,q,e,-⟩ := P hm hi; obtain ⟨r,s,f,-⟩ := P hn hj; have q := q.trans_lt p; have s := s.trans_lt r
    --> p : bP (lg m) i < MM;  q✝ : bQ (lg m) i ≤ bP (lg m) i;  e : s2 0 (bP (lg m) i) (bQ (lg m) i) = lg m
    --> r : bP (lg n) j < MM;  s✝ : bQ (lg n) j ≤ bP (lg n) j;  f : s2 0 (bP (lg n) j) (bQ (lg n) j) = lg n
    --> q : bQ (lg m) i < MM;  s : bQ (lg n) j < MM
    have w (p q r s) : BF BI (eP q p) (eP s r) = BF BI (eP p q) (eP r s) := by simp only [eP,BF_u]; /-> ⊢ BI (Sum.inl q, Sum.inl p) (Sum.inl s, Sum.inl r) = BI (Sum.inl p, Sum.inl q) (Sum.inl r, Sum.inl s) -/ exact II_sw ..
    simp only [eU,map_add,map_smul,LinearMap.add_apply,LinearMap.smul_apply,smul_eq_mul,w (bP (lg m) i) (bQ (lg m) i)]
    --> ⊢ ((BF BI) (eP (bP (lg m) i) (bQ (lg m) i))) (eP (bP (lg n) j) (bQ (lg n) j)) + sgn (lT m) * ((BF BI) (eP (bP (lg m) i) (bQ (lg m) i))) (eP (bQ (lg n) j) (bP (lg n) j)) + sgn (lT n) * (((BF BI) (eP (bP (lg m) i) (bQ (lg m) i))) (eP (bQ (lg n) j) (bP (lg n) j)) + sgn (lT m) * ((BF BI) (eP (bP (lg m) i) (bQ (lg m) i))) (eP (bP (lg n) j) (bQ (lg n) j))) = …
    rw [PP_e O H p q r s,PP_e O H p q s r]
    --> ⊢ ERl (bP (lg m) i) (bP (lg n) j) (bQ (lg m) i) (bQ (lg n) j) + sgn (lT m) * ERl (bP (lg m) i) (bQ (lg n) j) (bQ (lg m) i) (bP (lg n) j) + sgn (lT n) * (ERl (bP (lg m) i) (bQ (lg n) j) (bQ (lg m) i) (bP (lg n) j) + sgn (lT m) * ERl (bP (lg m) i) (bP (lg n) j) (bQ (lg m) i) (bQ (lg n) j)) = …
    by_cases g : lg m=lg n
    --> g : lg m = lg n
    · have a := (T.2.1 m hm).1; have b := (T.2.1 n hn).1
      --> a : lT m < 2;  b : lT n < 2
      generalize lT m = t at a ⊢; generalize lT n = t' at b ⊢
      --> t : ℕ;  a : t < 2;  t' : ℕ;  b : t' < 2
      --> ⊢ … + sgn t * … + sgn t' * (… + sgn t * …) = if t = t' ∧ lg m = lg n then Bf t' (lg n) i j else 0
      interval_cases t <;> interval_cases t' <;> simp [g,sgn,Bf] <;> ring
    --> g : ¬lg m = lg n
    have z (p q r s) (h : s2 0 p q≠s2 0 r s) : ERl p r q s = 0 := if_neg (by clear * - h; unfold s2 xr at *; /-> p q r s : ℕ;  h : (sy 0 p + sy 0 q) % 2 + 2 * ((sy 0 p / 2 + sy 0 q / 2) % 2) ≠ (sy 0 r + sy 0 s) % 2 + 2 * ((sy 0 r / 2 + sy 0 s / 2) % 2)  ⊢ ¬(sy 0 p + sy 0 r) % 2 + 2 * ((sy 0 p / 2 + sy 0 r / 2) % 2) = (sy 0 q + sy 0 s) % 2 + 2 * ((sy 0 q / 2 + sy 0 s / 2) % 2) -/ grind)
    rw [z _ _ _ _ (by rwa [e,f]),z _ _ _ _ (by rwa [e,s2_c,f])]; /-> ⊢ 0 + sgn (lT m) * 0 + sgn (lT n) * (0 + sgn (lT m) * 0) = … -/ simp [g]
  have l : BF BI (eL m) (eL n) = if lT m=lT n ∧ lg m=lg n then ∑ i ∈ range (bD (lg m)), Lw m i*BL n i else 0 := by
    rw [eL,cb_l]; simp +contextual only [eL,cb_r,u]
    --> ⊢ (∑ x ∈ range (bD (lg m)), Lv m x * ∑ x_1 ∈ range (bD (lg n)), Lv n x_1 * if lT m = lT n ∧ lg m = lg n then Bf (lT n) (lg n) x x_1 else 0) = if lT m = lT n ∧ lg m = lg n then ∑ x ∈ range (bD (lg n)), Lw m x * BL n x else 0
    split_ifs with h; swap; /-> h : ¬(lT m = lT n ∧ lg m = lg n)  ⊢ ∑ x ∈ range (bD (lg m)), Lv m x * ∑ x ∈ range (bD (lg n)), Lv n x * 0 = 0 -/ simp
    --> h : lT m = lT n ∧ lg m = lg n
    --> ⊢ ∑ x ∈ range (bD (lg m)), Lv m x * ∑ x_1 ∈ range (bD (lg n)), Lv n x_1 * Bf (lT n) (lg n) x x_1 = …
    obtain t|t : lT n=0 ∨ lT n=1 := by have := (T.2.1 n hn).1; /-> this : lT n < 2 -/ omega
    all_goals simp only [BL,Lw,Bc,Bd,h.2,t]; simp [sum_range]
  simp only [map_add,LinearMap.add_apply,BF_c BI_c (eL m) (cb _ _ _),l,cb_l,x hm,x hn]
  --> ⊢ Gr m n = (if lT m = lT n ∧ lg m = lg n then ∑ i ∈ range (bD (lg m)), Lw m i * BL n i else 0) + ∑ x ∈ range 3, la m x * RX n x + (∑ x ∈ range 3, la n x * RX m x + ∑ a ∈ range 3, la m a * ((BF BI) (eR a)) (cb 3 (la n) eR)) + …
  simp only [cb_r,RR_e O H,Gr,sum_range_succ,sum_range_zero]; ring
lemma two_a (I : Win.Facts) (T : Two.Facts) (hP : Pauli 3 ψ) (hψ : Test ψ) (s t) :
    ∑ m ∈ range RL, inner ℝ (pv ψ s t (eL m)) (pv ψ s t (eL m)) ≤ Vs ψ s t+if s=t then 0 else Ks ψ s+Ks ψ t := by
  have A := bazley hP hψ s t RL (fun m => eL m+cb 3 (la m) eR) fun m => pv ψ s t (eL m)
  --> A : 2 * ∑ i ∈ range RL, inner ℝ ((pv ψ s t) (eL i)) ((pv ψ s t) (eL i + cb 3 (la i) eR)) ≤ Vs ψ s t + ∑ i ∈ range RL, ∑ j ∈ range RL, ((BF BI) (eL i + cb 3 (la i) eR)) (eL j + cb 3 (la j) eR) * inner ℝ ((pv ψ s t) (eL i)) ((pv ψ s t) (eL j))
  have C := tail2 O H I T hP hψ s t fun a => ∑ m ∈ range RL, la m a • pv ψ s t (eL m)
  --> C : 0 ≤ (2 * ∑ a ∈ range 3, inner ℝ (∑ m ∈ range RL, la m a • (pv ψ s t) (eL m)) ((pv ψ s t) (eR a)) + if s = t then 0 else Ks ψ s + Ks ψ t) + 2 * ∑ a ∈ range 3, tau a * inner ℝ (∑ m ∈ range RL, la m a • (pv ψ s t) (eL m)) (∑ m ∈ range RL, la m a • (pv ψ s t) (eL m))
  have P := Fock.sum_inner_nonneg (psd_congr T.2.2.2.2.1 fun m hm n hn => congrArg _ (Gr_e O H T hm hn)) fun m => pv ψ s t (eL m)
  --> P : 0 ≤ ∑ i ∈ range RL, ∑ j ∈ range RL, (dl i j - (((BF BI) (eL i + cb 3 (la i) eR)) (eL j + cb 3 (la j) eR) + 2 * ∑ a ∈ range 3, tau a * (la i a * la j a))) * inner ℝ ((pv ψ s t) (eL i)) ((pv ψ s t) (eL j))
  have d (m) : pv ψ s t (eL m+cb 3 (la m) eR) = pv ψ s t (eL m)+∑ a ∈ range 3, la m a • pv ψ s t (eR a) := by simp [cb]
  simp only [inner_ss] at C
  --> C : 0 ≤ … + 2 * ∑ x ∈ range 3, tau x * ∑ i ∈ range RL, ∑ j ∈ range RL, la i x * la j x * inner ℝ ((pv ψ s t) (eL i)) ((pv ψ s t) (eL j))
  simp +contextual only [sub_mul,add_mul,sum_sub_distrib,sum_add_distrib,dl,ite_mul,one_mul,zero_mul,sum_ite_eq,if_true,Nat.cast_one,Nat.cast_zero,sum_range_succ,sum_range_zero,zero_add,mul_assoc,← mul_sum,d,inner_add_right,real_inner_smul_right,sum_inner,real_inner_smul_left] at A C P
  --> A : 2 * (∑ x ∈ range RL, inner ℝ ((pv ψ s t) (eL x)) ((pv ψ s t) (eL x)) + (∑ x ∈ range RL, la x 0 * inner ℝ ((pv ψ s t) (eL x)) ((pv ψ s t) (eR 0)) + ∑ x ∈ range RL, la x 1 * inner ℝ ((pv ψ s t) (eL x)) ((pv ψ s t) (eR 1)) + ∑ x ∈ range RL, la x 2 * inner ℝ ((pv ψ s t) (eL x)) ((pv ψ s t) (eR 2)))) ≤ …
  linarith
end
lemma two_b (O : Orb.Facts) (T : Two.Facts) (f : (PX →₀ ℝ) →ₗ[ℝ] Fock) :
    ∑ p ∈ range MM, ∑ q ∈ range MM, ∑ r ∈ range MM, ∑ s ∈ range MM, YS p q r s*inner ℝ (f (eP p q)) (f (eP r s)) ≤ ∑ m ∈ range RL, inner ℝ (f (eL m)) (f (eL m)) := by
  let x (t g k) := f (cb (bD g) (XX (4*t+g) · k) (eU t g))
  have e : ∑ m ∈ range RL, inner ℝ (f (eL m)) (f (eL m)) = ∑ t ∈ range 2, ∑ g ∈ range 4, ∑ k ∈ range (rk (4*t+g)), inner ℝ (x t g k) (x t g k) := by
    simp only [sum_sigma']
    --> ⊢ … = ∑ x_1 ∈ (range 2).sigma fun a => (range 4).sigma fun a_1 => range (rk (4 * a + a_1)), inner ℝ (x x_1.fst x_1.snd.fst x_1.snd.snd) (x x_1.fst x_1.snd.fst x_1.snd.snd)
    refine sum_nbij' (fun m => ⟨lT m,lg m,lk m⟩) (fun x => ls (4*x.1+x.2.1)+x.2.2) ?_ ?_ ?_ ?_ (fun _ _ => rfl) <;> simp only [mem_sigma,mem_range]
    --> ⊢ ∀ a < RL, lT a < 2 ∧ lg a < 4 ∧ lk a < rk (4 * lT a + lg a)
    · intro m h; have := T.2.1 m h; /-> m : ℕ;  h : m < RL;  this : lT m < 2 ∧ lg m < 4 ∧ lk m < rk (4 * lT m + lg m) ∧ ls (4 * lT m + lg m) + lk m = m  ⊢ lT m < 2 ∧ lg m < 4 ∧ lk m < rk (4 * lT m + lg m) -/ tauto
    --> ⊢ ∀ (a : (_ : ℕ) × (_ : ℕ) × ℕ), a.fst < 2 ∧ a.snd.fst < 4 ∧ a.snd.snd < rk (4 * a.fst + a.snd.fst) → ls (4 * a.fst + a.snd.fst) + a.snd.snd < RL
    · exact fun x h => (T.2.2.1 _ h.1 _ h.2.1 _ h.2.2).1
    --> ⊢ ∀ a < RL, ls (4 * lT a + lg a) + lk a = a
    · exact fun m h => (T.2.1 m h).2.2.2
    --> ⊢ ∀ (a : (_ : ℕ) × (_ : ℕ) × ℕ), a.fst < 2 ∧ a.snd.fst < 4 ∧ a.snd.snd < rk (4 * a.fst + a.snd.fst) → ⟨lT (ls (4 * a.fst + a.snd.fst) + a.snd.snd), ⟨lg (ls (4 * a.fst + a.snd.fst) + a.snd.snd), lk (ls (4 * a.fst + a.snd.fst) + a.snd.snd)⟩⟩ = a
    · intro x h; /-> x : (_ : ℕ) × (_ : ℕ) × ℕ;  h : x.fst < 2 ∧ x.snd.fst < 4 ∧ x.snd.snd < rk (4 * x.fst + x.snd.fst)  ⊢ ⟨lT (ls (4 * x.fst + x.snd.fst) + x.snd.snd), ⟨lg (ls (4 * x.fst + x.snd.fst) + x.snd.snd), lk (ls (4 * x.fst + x.snd.fst) + x.snd.snd)⟩⟩ = x -/ simp [T.2.2.1 _ h.1 _ h.2.1 _ h.2.2]
  have sc {g} (hg : g<4) (t) (L : ℕ → (PX →₀ ℝ) →ₗ[ℝ] ℝ) : ∑ i ∈ range (bD g), L i (eU t g i) = ∑ p ∈ range MM, ∑ q ∈ range MM, if s2 0 p q=g then ep t p q*L (pl 0 1 p q) (eP p q) else 0 := by
    have a (F : ℕ → ℕ → ℝ) : ∑ i ∈ range (bD g), F (bP g i) (bQ g i) = ∑ p ∈ range MM, ∑ q ∈ range MM, if s2 0 p q=g ∧ q ≤ p then F p q else 0 := by
      rw [← sum_product',← sum_filter]
      --> ⊢ … = ∑ a ∈ range MM ×ˢ range MM with s2 0 a.1 a.2 = g ∧ a.2 ≤ a.1, F a.1 a.2
      refine sum_nbij' (fun i => (bP g i,bQ g i)) (fun x => pl 0 1 x.1 x.2) ?_ ?_ ?_ ?_ (fun _ _ => rfl) <;> simp only [mem_filter,mem_product,mem_range]
      --> ⊢ ∀ a < bD g, (bP g a < MM ∧ bQ g a < MM) ∧ s2 0 (bP g a) (bQ g a) = g ∧ bQ g a ≤ bP g a
      · intro i h; have := T.2.2.2.1 g hg i h; /-> i : ℕ;  h : i < bD g;  this : bP g i < MM ∧ bQ g i ≤ bP g i ∧ s2 0 (bP g i) (bQ g i) = g ∧ pl 0 1 (bP g i) (bQ g i) = i ∧ pl 0 1 (bQ g i) (bP g i) = i ∧ ∀ t < 2, rb (rs (4 * t + g) + i) = 4 * t + g ∧ rl (rs (4 * t + g) + i) = i  ⊢ (bP g i < MM ∧ bQ g i < MM) ∧ s2 0 (bP g i) (bQ g i) = g ∧ bQ g i ≤ bP g i -/ omega
      --> ⊢ ∀ (a : ℕ × ℕ), (a.1 < MM ∧ a.2 < MM) ∧ s2 0 a.1 a.2 = g ∧ a.2 ≤ a.1 → pl 0 1 a.1 a.2 < bD g
      · rintro x ⟨⟨a,b⟩,rfl,c⟩; /-> e : … = ∑ t ∈ range 2, ∑ g ∈ range 4, ∑ k ∈ range (rk (4 * t + g)), inner ℝ (x✝ t g k) (x✝ t g k);  x : ℕ × ℕ;  a : x.1 < MM;  b : x.2 < MM;  c : x.2 ≤ x.1;  hg : s2 0 x.1 x.2 < 4  ⊢ pl 0 1 x.1 x.2 < bD (s2 0 x.1 x.2) -/ exact (O.2.2.2.2.1 0 two_pos 1 one_lt_two _ a _ b).1
      --> ⊢ ∀ a < bD g, pl 0 1 (bP g a) (bQ g a) = a
      · exact fun i h => (T.2.2.2.1 g hg i h).2.2.2.1
      --> ⊢ ∀ (a : ℕ × ℕ), (a.1 < MM ∧ a.2 < MM) ∧ s2 0 a.1 a.2 = g ∧ a.2 ≤ a.1 → (bP g (pl 0 1 a.1 a.2), bQ g (pl 0 1 a.1 a.2)) = a
      · rintro x ⟨⟨a,b⟩,rfl,c⟩; /-> e : … = ∑ t ∈ range 2, ∑ g ∈ range 4, ∑ k ∈ range (rk (4 * t + g)), inner ℝ (x✝ t g k) (x✝ t g k);  x : ℕ × ℕ;  a : x.1 < MM;  b : x.2 < MM;  c : x.2 ≤ x.1;  hg : s2 0 x.1 x.2 < 4  ⊢ (bP (s2 0 x.1 x.2) (pl 0 1 x.1 x.2), bQ (s2 0 x.1 x.2) (pl 0 1 x.1 x.2)) = x -/ simp [bP,bQ,O.2.2.2.2.1 0 two_pos 1 one_lt_two _ a _ b,c]
    have b := congrArg₂ (·+·) (a fun p q => L (pl 0 1 p q) (eP p q)) ((a fun p q => sgn t*L (pl 0 1 q p) (eP q p)).trans sum_comm)
    --> b : ∑ i ∈ range (bD g), (L (pl 0 1 (bP g i) (bQ g i))) (eP (bP g i) (bQ g i)) + ∑ i ∈ range (bD g), sgn t * (L (pl 0 1 (bQ g i) (bP g i))) (eP (bQ g i) (bP g i)) = (∑ p ∈ range MM, ∑ q ∈ range MM, if s2 0 p q = g ∧ q ≤ p then (L (pl 0 1 p q)) (eP p q) else 0) + ∑ y ∈ range MM, ∑ x ∈ range MM, if s2 0 x y = g ∧ y ≤ x then sgn t * (L (pl 0 1 y x)) (eP y x) else 0
    simp only [← sum_add_distrib] at b
    --> b : ∑ x ∈ range (bD g), ((L (pl 0 1 (bP g x) (bQ g x))) (eP (bP g x) (bQ g x)) + sgn t * (L (pl 0 1 (bQ g x) (bP g x))) (eP (bQ g x) (bP g x))) = ∑ x ∈ range MM, ∑ x_1 ∈ range MM, ((if s2 0 x x_1 = g ∧ x_1 ≤ x then (L (pl 0 1 x x_1)) (eP x x_1) else 0) + if s2 0 x_1 x = g ∧ x ≤ x_1 then sgn t * (L (pl 0 1 x x_1)) (eP x x_1) else 0)
    refine Eq.trans (sum_congr rfl fun i h => ?_) (b.trans (sum_congr rfl fun p _ => sum_congr rfl fun q _ => ?_))
    --> i : ℕ;  h : i ∈ range (bD g)
    --> ⊢ (L i) (eU t g i) = (L (pl 0 1 (bP g i) (bQ g i))) (eP (bP g i) (bQ g i)) + sgn t * (L (pl 0 1 (bQ g i) (bP g i))) (eP (bQ g i) (bP g i))
    · simp [eU,T.2.2.2.1 g hg i (mem_range.1 h)]
    --> p : ℕ;  x✝¹ : p ∈ range MM;  q : ℕ;  x✝ : q ∈ range MM
    --> ⊢ ((if s2 0 p q = g ∧ q ≤ p then (L (pl 0 1 p q)) (eP p q) else 0) + if s2 0 q p = g ∧ p ≤ q then sgn t * (L (pl 0 1 p q)) (eP p q) else 0) = …
    · rw [s2_c 0 q p]; /-> ⊢ (… + if s2 0 p q = g ∧ p ≤ q then sgn t * (L (pl 0 1 p q)) (eP p q) else 0) = … -/ by_cases h : s2 0 p q=g <;> simp [h,ep,add_mul]
  rw [e]
  --> ⊢ … ≤ ∑ t ∈ range 2, ∑ g ∈ range 4, ∑ k ∈ range (rk (4 * t + g)), inner ℝ (x t g k) (x t g k)
  trans ∑ t ∈ range 2, ∑ g ∈ range 4, ∑ i ∈ range (bD g), ∑ j ∈ range (bD g), Yb t g i j*inner ℝ (f (eU t g i)) (f (eU t g j))
  --> ⊢ … ≤ ∑ t ∈ range 2, ∑ g ∈ range 4, ∑ i ∈ range (bD g), ∑ j ∈ range (bD g), Yb t g i j * inner ℝ (f (eU t g i)) (f (eU t g j))
  · let β : (PX →₀ ℝ) →ₗ[ℝ] (PX →₀ ℝ) →ₗ[ℝ] ℝ := (innerₗ Fock).compl₁₂ f f
    have hb (x y) : inner ℝ (f x) (f y) = β x y := rfl
    have k (t g) (h : g ∈ range 4) := sc (mem_range.1 h) t fun i => ∑ j ∈ range (bD g), Yb t g i j • β.flip (eU t g j)
    --> k : ∀ (t g : ℕ), g ∈ range 4 → ∑ i ∈ range (bD g), (∑ j ∈ range (bD g), Yb t g i j • β.flip (eU t g j)) (eU t g i) = ∑ p ∈ range MM, ∑ q ∈ range MM, if s2 0 p q = g then ep t p q * (∑ j ∈ range (bD g), Yb t g (pl 0 1 p q) j • β.flip (eU t g j)) (eP p q) else 0
    have l (t g) (h : g ∈ range 4) (i y) := sc (mem_range.1 h) t fun j => Yb t g i j • β y
    --> l : ∀ (t g : ℕ), g ∈ range 4 → ∀ (i : ℕ) (y : PX →₀ ℝ), ∑ i_1 ∈ range (bD g), (Yb t g i i_1 • β y) (eU t g i_1) = ∑ p ∈ range MM, ∑ q ∈ range MM, if s2 0 p q = g then ep t p q * (Yb t g i (pl 0 1 p q) • β y) (eP p q) else 0
    simp only [LinearMap.sum_apply,LinearMap.smul_apply,LinearMap.flip_apply,smul_eq_mul] at k l
    --> k : ∀ (t g : ℕ), g ∈ range 4 → ∑ i ∈ range (bD g), ∑ d ∈ range (bD g), Yb t g i d * (β (eU t g i)) (eU t g d) = ∑ x ∈ range MM, ∑ x_1 ∈ range MM, if s2 0 x x_1 = g then ep t x x_1 * ∑ d ∈ range (bD g), Yb t g (pl 0 1 x x_1) d * (β (eP x x_1)) (eU t g d) else 0
    --> l : ∀ (t g : ℕ), g ∈ range 4 → ∀ (i : ℕ) (y : PX →₀ ℝ), ∑ x ∈ range (bD g), Yb t g i x * (β y) (eU t g x) = ∑ x ∈ range MM, ∑ x_1 ∈ range MM, if s2 0 x x_1 = g then ep t x x_1 * (Yb t g i (pl 0 1 x x_1) * (β y) (eP x x_1)) else 0
    simp only [hb]; rw [sum_congr rfl fun t _ => sum_congr rfl (k t)]
    --> ⊢ ∑ x ∈ range MM, ∑ x_1 ∈ range MM, ∑ x_2 ∈ range MM, ∑ x_3 ∈ range MM, YS x x_1 x_2 x_3 * (β (eP x x_1)) (eP x_2 x_3) ≤ ∑ t ∈ range 2, ∑ x ∈ range 4, ∑ x_1 ∈ range MM, ∑ x_2 ∈ range MM, if s2 0 x_1 x_2 = x then ep t x_1 x_2 * ∑ d ∈ range (bD x), Yb t x (pl 0 1 x_1 x_2) d * (β (eP x_1 x_2)) (eU t x d) else 0
    simp only [sum_comm (s:=range 4) (t:=range MM),sum_ite_eq,mem_range,s2_lt,if_true]
    --> ⊢ … ≤ ∑ x ∈ range 2, ∑ x_1 ∈ range MM, ∑ x_2 ∈ range MM, ep x x_1 x_2 * ∑ d ∈ range (bD (s2 0 x_1 x_2)), Yb x (s2 0 x_1 x_2) (pl 0 1 x_1 x_2) d * (β (eP x_1 x_2)) (eU x (s2 0 x_1 x_2) d)
    have l' (t p q) := l t (s2 0 p q) (mem_range.2 (s2_lt 0 p q))
    --> l' : ∀ (t p q i : ℕ) (y : PX →₀ ℝ), ∑ x ∈ range (bD (s2 0 p q)), Yb t (s2 0 p q) i x * (β y) (eU t (s2 0 p q) x) = ∑ x ∈ range MM, ∑ x_1 ∈ range MM, if s2 0 x x_1 = s2 0 p q then ep t x x_1 * (Yb t (s2 0 p q) i (pl 0 1 x x_1) * (β y) (eP x x_1)) else 0
    simp only [l']; simp only [mul_sum]
    --> ⊢ … ≤ ∑ x ∈ range 2, ∑ x_1 ∈ range MM, ∑ x_2 ∈ range MM, ∑ x_3 ∈ range MM, ∑ i ∈ range MM, ep x x_1 x_2 * if s2 0 x_3 i = s2 0 x_1 x_2 then ep x x_3 i * (Yb x (s2 0 x_1 x_2) (pl 0 1 x_1 x_2) (pl 0 1 x_3 i) * (β (eP x_1 x_2)) (eP x_3 i)) else 0
    simp only [sum_range_succ,sum_range_zero,zero_add,← sum_add_distrib,YS]
    refine sum_le_sum fun _ _ => sum_le_sum fun _ _ => sum_le_sum fun _ _ => sum_le_sum fun _ _ => le_of_eq ?_
    --> x✝⁷ : ℕ;  x✝⁶ : x✝⁷ ∈ range MM;  x✝⁵ : ℕ;  x✝⁴ : x✝⁵ ∈ range MM;  x✝³ : ℕ;  x✝² : x✝³ ∈ range MM
    --> x✝¹ : ℕ;  x✝ : x✝¹ ∈ range MM  ⊢ (long)
    split_ifs <;> first | omega | ring
  --> ⊢ ∑ t ∈ range 2, ∑ g ∈ range 4, ∑ i ∈ range (bD g), ∑ j ∈ range (bD g), Yb t g i j * inner ℝ (f (eU t g i)) (f (eU t g j)) ≤ …
  refine sum_le_sum fun t ht => sum_le_sum fun g hg => ?_
  --> t : ℕ;  ht : t ∈ range 2;  g : ℕ;  hg : g ∈ range 4
  --> ⊢ ∑ i ∈ range (bD g), ∑ j ∈ range (bD g), Yb t g i j * inner ℝ (f (eU t g i)) (f (eU t g j)) ≤ ∑ k ∈ range (rk (4 * t + g)), inner ℝ (x t g k) (x t g k)
  rw [mem_range] at ht hg
  --> ht : t < 2;  hg : g < 4
  have P := Fock.sum_inner_nonneg (T.2.2.2.2.2.1 t ht g hg) fun i => f (eU t g i)
  --> P : 0 ≤ ∑ i ∈ range (bD g), ∑ j ∈ range (bD g), (Kr (rs (4 * t + g) + i) (rs (4 * t + g) + j) - Yb t g i j) * inner ℝ (f (eU t g i)) (f (eU t g j))
  simp only [sub_mul,sum_sub_distrib,sub_nonneg] at P
  --> P : ∑ x ∈ range (bD g), ∑ x_1 ∈ range (bD g), Yb t g x x_1 * inner ℝ (f (eU t g x)) (f (eU t g x_1)) ≤ ∑ x ∈ range (bD g), ∑ x_1 ∈ range (bD g), Kr (rs (4 * t + g) + x) (rs (4 * t + g) + x_1) * inner ℝ (f (eU t g x)) (f (eU t g x_1))
  refine P.trans_eq ?_
  --> ⊢ ∑ x ∈ range (bD g), ∑ x_1 ∈ range (bD g), Kr (rs (4 * t + g) + x) (rs (4 * t + g) + x_1) * inner ℝ (f (eU t g x)) (f (eU t g x_1)) = …
  simp only [x,cb,map_sum,map_smul,inner_ss]; rw [← sum_comm_cycle]
  --> ⊢ … = ∑ x ∈ range (bD g), ∑ y ∈ range (bD g), ∑ z ∈ range (rk (4 * t + g)), XX (4 * t + g) x z * XX (4 * t + g) y z * inner ℝ (f (eU t g x)) (f (eU t g y))
  refine sum_congr rfl fun i hi => sum_congr rfl fun j hj => ?_
  --> i : ℕ;  hi : i ∈ range (bD g);  j : ℕ;  hj : j ∈ range (bD g)
  --> ⊢ Kr (rs (4 * t + g) + i) (rs (4 * t + g) + j) * inner ℝ (f (eU t g i)) (f (eU t g j)) = ∑ z ∈ range (rk (4 * t + g)), XX (4 * t + g) i z * XX (4 * t + g) j z * inner ℝ (f (eU t g i)) (f (eU t g j))
  simp only [Kr_e,(T.2.2.2.1 g hg i (mem_range.1 hi)).2.2.2.2.2 t ht,(T.2.2.2.1 g hg j (mem_range.1 hj)).2.2.2.2.2 t ht,if_true,sum_mul]
lemma lower_a (O : Orb.Facts) (I : Win.Facts) (H : One.Facts) (S : Sos.Facts) (T : Two.Facts) (hP : Pauli 3 ψ) (hψ : Test ψ) (N : ∫ x, ψ x^2 = 1) :
    EL ≤ enuc+∑ i, ((∫ x, gradSqOf i ψ x)/2+∫ x, UU (x i)*ψ x^2)+∑ i, ∑ j ∈ Iio i, ∫ x, vv 0 ‖x i-x j‖*ψ x^2 := by
  have R (p) := (phi_t 0 p).rapid
  --> R : ∀ (p : ℕ), Rapid (phi 0 p)
  obtain ⟨m,m1,m2⟩ := exists_spinOrbitals (n:=2*MM) (f:=fun p => phi 0 (p/2)) (·%2) (by omega) hP hψ.trial.rapid N (fun _ _ => R _)
    (psd_congr (A:=fun _ _ => 0) (fun _ => by simp) fun p hp q hq => by
      --> p : ℕ;  hp : p < 2 * MM;  q : ℕ;  hq : q < 2 * MM
      --> ⊢ 0 = SpinOrbitals.δ p q - SpinOrbitals.δ (p % 2) (q % 2) * ∫ (y : Space), phi 0 (p / 2) y * phi 0 (q / 2) y
      rw [(phi_O O two_pos).overlap _ (show p/2<MM by omega) _ (show q/2<MM by omega)]; unfold QM.SpinOrbitals.δ; /-> ⊢ 0 = (if p = q then 1 else 0) - (if p % 2 = q % 2 then 1 else 0) * if p / 2 = q / 2 then 1 else 0 -/ split_ifs <;> first | omega | simp)
  --> m : SpinOrbitals (fun x => x % 2) (spinCount 6 3)
  --> m1 : ∀ p < 2 * MM, ∀ q < 2 * MM, p % 2 = q % 2 → m.γ p q = spinRdm₁ 3 ψ (p % 2) (phi 0 (p / 2)) (phi 0 (q / 2))
  --> m2 : ∀ p < 2 * MM, ∀ q < 2 * MM, ∀ r < 2 * MM, ∀ s < 2 * MM, p % 2 = r % 2 → q % 2 = s % 2 → m.Γ p q r s = spinRdm₂ 3 ψ (p % 2) (q % 2) (phi 0 (p / 2)) (phi 0 (q / 2)) (phi 0 (r / 2)) (phi 0 (s / 2))
  have a (s) (p : Fin MM) : md s p<2*MM := by unfold md; /-> ⊢ 2 * ↑p + ↑s < 2 * MM -/ omega
  have b (s) (p : Fin MM) : md s p%2 = s := by unfold md; /-> ⊢ (2 * ↑p + ↑s) % 2 = ↑s -/ omega
  have c (s) (p : Fin MM) : md s p/2 = p := by unfold md; /-> ⊢ (2 * ↑p + ↑s) / 2 = ↑p -/ omega
  have A := sos S m
  --> A : EL ≤ enuc + 6 * e0 + ∑ p, ∑ q, H1 ↑p ↑q * G₁ m p q + (∑ p, ∑ q, ∑ r, ∑ s, YS ↑p ↑q ↑r ↑s * G₂ m p q r s) / 2
  simp only [G₁,G₂,m1,m2,a,b,c] at A
  --> A : EL ≤ enuc + 6 * e0 + ∑ x, ∑ x_1, H1 ↑x ↑x_1 * ∑ x_2, spinRdm₁ 3 ψ (↑x_2) (phi 0 ↑x) (phi 0 ↑x_1) + (∑ x, ∑ x_1, ∑ x_2, ∑ x_3, YS ↑x ↑x_1 ↑x_2 ↑x_3 * ∑ x_4, ∑ x_5, spinRdm₂ 3 ψ (↑x_4) (↑x_5) (phi 0 ↑x) (phi 0 ↑x_1) (phi 0 ↑x_2) (phi 0 ↑x_3)) / 2
  have V (s t) := (two_b O T (pv ψ s t)).trans (two_a O H I T hP hψ s t)
  --> V : ∀ (s t : ℕ), ∑ p ∈ range MM, ∑ q ∈ range MM, ∑ r ∈ range MM, ∑ s_1 ∈ range MM, YS p q r s_1 * inner ℝ ((pv ψ s t) (eP p q)) ((pv ψ s t) (eP r s_1)) ≤ Vs ψ s t + if s = t then 0 else Ks ψ s + Ks ψ t
  simp only [pv,eP,LC_u,Fq,Sum.elim_inl,inner_destroy₂ _ _ hP hψ.trial.rapid (R _) (R _) (R _) (R _),Ks,sum_range,N] at V
  have V := add_le_add (add_le_add (V 0 0) (V 0 1)) (add_le_add (V 1 0) (V 1 1))
  have p : ∑ i : Fin 6, ∑ j ∈ Iio i, 2*∫ x, vv 0 ‖x i-x j‖*ψ x^2 = ∑ s ∈ range 2, ∑ t ∈ range 2, Vs ψ s t :=
    Eq.trans (sum_congr rfl fun i _ => sum_congr rfl fun j _ => by simp only [two_mul,norm_sub_rev]) (sum_pairs_by_spin 3 _)
  rw [sum_by_spin 3]
  --> ⊢ EL ≤ enuc + ∑ s ∈ range 2, ∑ i with spin 3 i = s, … + …
  simp only [Fin.sum_univ_two,Fin.val_zero,Fin.val_one,mul_add,sum_add_distrib,sum_range_succ,sum_range_zero,← mul_sum,if_true,zero_ne_one,one_ne_zero,if_false,spinCount] at A V p ⊢
  --> p : 2 * ∑ i, ∑ i_1 < i, ∫ (x : Config 6), vv 0 ‖x i - x i_1‖ * ψ x ^ 2 = 0 + 0 + 0 + (0 + Vs ψ 0 0 + Vs ψ 1 0) + (0 + Vs ψ 0 1 + Vs ψ 1 1)
  --> ⊢ EL ≤ enuc + (0 + ∑ x with spin 3 x = 0, (∫ (x_1 : Config 6), gradSqOf x ψ x_1) / 2 + ∑ x with spin 3 x = 1, (∫ (x_1 : Config 6), gradSqOf x ψ x_1) / 2 + ((0 + ∑ x with spin 3 x = 0, ∫ (x_1 : Config 6), UU (x_1 x) * ψ x_1 ^ 2) + ∑ x with spin 3 x = 1, ∫ (x_1 : Config 6), UU (x_1 x) * ψ x_1 ^ 2)) + …
  push_cast at V; linarith
end B
end
end

-- Module Low
section
namespace B
open QM Numerics Finset
lemma lower_b (O : Orb.Facts) (I : Win.Facts) (H : One.Facts) (S : Sos.Facts) (T : Two.Facts) : EL ≤ quantity := by
  refine SS_r.le_groundEnergy_iff_states.2 fun ψ ⟨a,b,c,d⟩ => ?_
  --> ψ : (Fin 6 → Space) → ℝ;  x✝ : SS.IsState ψ;  a : ContDiff ℝ (↑⊤) ψ;  b : HasCompactSupport ψ
  --> c : SS.Allowed ψ;  d : ∫ (x : Fin 6 → Space), ψ x ^ 2 = 1  ⊢ EL ≤ SS.energy ψ
  have t : Test ψ := ⟨a,b⟩
  refine (lower_a O I H S T c t d).trans_eq ?_
  --> ⊢ enuc + ∑ i, ((∫ (x : Config 6), gradSqOf i ψ x) / 2 + ∫ (x : Config 6), UU (x i) * ψ x ^ 2) + ∑ i, ∑ j < i, ∫ (x : Config 6), vv 0 ‖x i - x j‖ * ψ x ^ 2 = SS.energy ψ
  have u (i) : Integrable fun x : Config 6 => UU (x i)*ψ x^2 := ((UU_w.comp (A:=fun x : Config 6 => x i) (by fun_prop)).mul_rapid (by fun_prop)).integrable
  have v (i j) : Integrable fun x : Config 6 => vv 0 ‖x i-x j‖*ψ x^2 := ((vw i j).mul_rapid (by fun_prop)).integrable
  have v1 (i) := integrable_finsetSum (Iio i) fun j _ => v i j
  --> v1 : ∀ (i : Fin 6), Integrable (fun a => ∑ i_1 < i, vv 0 ‖a i - a i_1‖ * ψ a ^ 2) volume
  have u1 := integrable_finsetSum univ fun i _ => u i
  --> u1 : Integrable (fun a => ∑ i, UU (a i) * ψ a ^ 2) volume
  rw [energy_eq SS_r.weight t.trial]
  --> ⊢ … = ∑ i, (∫ (x : Config 6), gradSqOf i ψ x) / (2 * SS.mass i) + ∫ (x : Fin 6 → Space), SS.potential x * ψ x ^ 2
  simp only [pot_e,add_mul,sum_mul]
  --> ⊢ … = … + ∫ (x : Fin 6 → Space), enuc * ψ x ^ 2 + ∑ i, UU (x i) * ψ x ^ 2 + ∑ x_1, ∑ i < x_1, vv 0 ‖x x_1 - x i‖ * ψ x ^ 2
  rw [integral_add (Integrable.fun_add (by fun_prop) u1) (integrable_finsetSum _ fun i _ => v1 i), integral_add (by fun_prop) u1, integral_finsetSum _ fun i _ => u i, integral_finsetSum _ fun i _ => v1 i, integral_const_mul, d]
  --> ⊢ … = … + ((enuc * 1 + ∑ i, ∫ (a : Config 6), UU (a i) * ψ a ^ 2) + ∑ i, ∫ (a : Config 6), ∑ i_1 < i, vv 0 ‖a i - a i_1‖ * ψ a ^ 2)
  simp only [integral_finsetSum _ fun j _ => v _ j,show ∀ i, SS.mass i=1 from fun _ => rfl,mul_one,sum_add_distrib]; /-> ⊢ enuc + (∑ x, (∫ (x_1 : Config 6), gradSqOf x ψ x_1) / 2 + ∑ x, ∫ (x_1 : Config 6), UU (x_1 x) * ψ x_1 ^ 2) + … = ∑ x, (∫ (x_1 : Config 6), gradSqOf x ψ x_1) / 2 + ((enuc + ∑ x, ∫ (x_1 : Config 6), UU (x_1 x) * ψ x_1 ^ 2) + ∑ x, ∑ i < x, ∫ (a : Config 6), vv 0 ‖a x - a i‖ * ψ a ^ 2) -/ ring
end B
end

-- Module Main
def Main.Facts : Prop :=
  (((-(21.278483 : ℝ)) ≤ (Numerics.«EL»)) ∧ ((Numerics.«EU») ≤ (-(21.2433119 : ℝ)))) ∧
  True
theorem Facts.Orb (h : _root_.Facts) : Orb.Facts :=
  ⟨h.1, h.2.1, h.2.2.1, h.2.2.2.1, h.2.2.2.2.1, trivial⟩
theorem Facts.Up (h : _root_.Facts) : Up.Facts := …  -- left out, as it's much like another proof
theorem Facts.Win (h : _root_.Facts) : Win.Facts := …  -- left out, as it's much like another proof
theorem Facts.One (h : _root_.Facts) : One.Facts :=
  ⟨h.2.2.2.2.2.2.2.2.2.2.2.2.2.2.2.1, h.2.2.2.2.2.2.2.2.2.2.2.2.2.2.2.2.1, trivial⟩
theorem Facts.Sos (h : _root_.Facts) : Sos.Facts := …  -- left out, as it's much like another proof
theorem Facts.Two (h : _root_.Facts) : Two.Facts := …  -- left out, as it's much like another proof
theorem Facts.Main (h : _root_.Facts) : Main.Facts :=
  ⟨h.2.2.2.2.2.2.2.2.2.2.2.2.2.2.2.2.2.2.2.2.2.2.2.2.2.2.1, trivial⟩
section
theorem main : Facts → Claim (-21.278483) ∧ ¬Claim (-21.2433119) := fun h =>
  ⟨h.Main.1.1.trans (B.lower_b h.Orb h.Win h.One h.Sos h.Two), not_le.2 ((B.upper_b h.Orb h.Up).trans_le h.Main.1.2)⟩
end
```
